# BeLi₂N in a plasma: bounds proved in Lean

## Problem

I want rigorous lower and upper bounds on the ground-state energy of the cluster BeLi₂N in a plasma, in hartree. Between every two charges, 1/r becomes exp(−μr)/r, as in Debye's theory, with μ = 0.13 per bohr. Otherwise the Hamiltonian is the nonrelativistic Coulomb one, with fixed point nuclei, and the energy includes their repulsion. The Lean file below gives their positions in bohr.

## Result

The exact value is between -79.789 and -78.08994. The bounds differ by 2.1% of the size of the lower one.

## The claim in Lean 4

```lean
import Mathlib

open MeasureTheory

abbrev Space := EuclideanSpace ℝ (Fin 3)

/-- `N` quantum particles: their masses, their potential energy, and a condition on their wave function. -/
structure Particles (N : ℕ) where
  mass : Fin N → ℝ
  potential : (Fin N → Space) → ℝ
  Allowed : ((Fin N → Space) → ℝ) → Prop

def Particles.IsState {N : ℕ} (S : Particles N) (ψ : (Fin N → Space) → ℝ) : Prop :=
  ContDiff ℝ (⊤ : ℕ∞) ψ ∧ HasCompactSupport ψ ∧ S.Allowed ψ ∧ ∫ x, ψ x ^ 2 = 1

noncomputable def kinetic {N : ℕ} (mass : Fin N → ℝ) (ψ : (Fin N → Space) → ℝ)
    (x : Fin N → Space) : ℝ :=
  ∑ i, ∑ k, fderiv ℝ ψ x (Pi.single i (EuclideanSpace.single k 1)) ^ 2 / (2 * mass i)

noncomputable def Particles.energy {N : ℕ} (S : Particles N) (ψ : (Fin N → Space) → ℝ) : ℝ :=
  ∫ x, (kinetic S.mass ψ x + S.potential x * ψ x ^ 2)

noncomputable def Particles.groundEnergy {N : ℕ} (S : Particles N) : ℝ :=
  sInf (S.energy '' {ψ | S.IsState ψ})

/-- The Pauli principle for electrons, of which the first `up` have spin up and the rest spin down. -/
def Pauli {N : ℕ} (up : ℕ) (ψ : (Fin N → Space) → ℝ) : Prop :=
  ∀ i j : Fin N, i ≠ j → (i.val < up ↔ j.val < up) → ∀ x, ψ (x ∘ Equiv.swap i j) = -ψ x

/-- The Coulomb energy of electrons at `x`, among nuclei given as (charge, position). -/
noncomputable def coulomb {N : ℕ} (nuclei : List (ℝ × Space)) (x : Fin N → Space) : ℝ :=
  ∑ i, ((∑ j ∈ Finset.Iio i, 1 / ‖x i - x j‖) - (nuclei.map fun n => n.1 / ‖x i - n.2‖).sum)

/-- The Coulomb repulsion of the nuclei, with each pair counted once. -/
noncomputable def nuclearRepulsion : List (ℝ × Space) → ℝ
  | [] => 0
  | n :: rest => (rest.map fun m => n.1 * m.1 / ‖n.2 - m.2‖).sum + nuclearRepulsion rest

/-- `N` electrons, `up` of them with spin up, among fixed nuclei. -/
noncomputable def molecule (N up : ℕ) (nuclei : List (ℝ × Space)) : Particles N where
  mass _ := 1
  potential x := coulomb nuclei x + nuclearRepulsion nuclei
  Allowed := Pauli up

/-- The same particles, with a further condition on their wave function. -/
def Particles.restrict {N : ℕ} (S : Particles N) (P : ((Fin N → Space) → ℝ) → Prop) : Particles N :=
  { S with Allowed := fun ψ => S.Allowed ψ ∧ P ψ }

/-- The same particles, with `V` added to their potential energy. -/
def Particles.perturb {N : ℕ} (S : Particles N) (V : (Fin N → Space) → ℝ) : Particles N :=
  { S with potential := fun x => S.potential x + V x }

/-- The energy levels, by the min-max principle. They are counted from 0, with multiplicity. -/
noncomputable def Particles.level {N : ℕ} (S : Particles N) (k : ℕ) : ℝ :=
  sInf {E | ∃ ψ : Fin (k + 1) → (Fin N → Space) → ℝ, ∀ c : Fin (k + 1) → ℝ, ∑ a, c a ^ 2 = 1 →
    S.IsState (∑ a, c a • ψ a) ∧ S.energy (∑ a, c a • ψ a) ≤ E}

noncomputable def mean {N : ℕ} (f ψ : (Fin N → Space) → ℝ) : ℝ :=
  ∫ x, f x * ψ x ^ 2

/-- The value of `A` in the ground state, or its least value if there are several: the lower limit of
`A ψ` as the energy of `ψ` tends to the lowest. -/
noncomputable def Particles.groundValue {N : ℕ} (S : Particles N) (A : ((Fin N → Space) → ℝ) → ℝ) : ℝ :=
  sSup {a | ∃ ε > 0, ∀ ψ, S.IsState ψ → S.energy ψ ≤ S.groundEnergy + ε → a ≤ A ψ}

/-- The repulsion of the nuclei, if two unit charges a distance `r` apart have the energy `v r`. -/
noncomputable def screenedRepulsion (v : ℝ → ℝ) : List (ℝ × Space) → ℝ
  | [] => 0
  | n :: rest => (rest.map fun m => n.1 * m.1 * v ‖n.2 - m.2‖).sum + screenedRepulsion v rest

/-- `molecule`, with `v r` in place of every `1 / r`. -/
noncomputable def screened (v : ℝ → ℝ) (N up : ℕ) (nuclei : List (ℝ × Space)) : Particles N where
  mass _ := 1
  potential x := screenedRepulsion v nuclei +
    ∑ i, ((∑ j ∈ Finset.Iio i, v ‖x i - x j‖) - (nuclei.map fun n => n.1 * v ‖x i - n.2‖).sum)
  Allowed := Pauli up

noncomputable def nuclei : List (ℝ × Space) :=
  [(7, !₂[-0.022, 0.253, 0]), (4, !₂[0.011, -2.519, 0]), (3, !₂[0.019, 1.384, -3.121]),
   (3, !₂[0.019, 1.384, 3.121])]

noncomputable def quantity : ℝ :=
  (screened (fun r => Real.exp (-0.13 * r) / r) 17 9 nuclei).groundEnergy

def Claim (bound : ℝ) : Prop :=
  bound ≤ quantity
```

## Numerical facts

These assertions were checked in ball arithmetic. The proof assumes them, as the proposition `Facts` about exact real numbers, with their definitions in the namespace `Numerics`. A body of `...` stands for an array in the certificate.

```python
# The coefficient of x^j exp(-w x² / 2) in the oscillator's normalised state n, of frequency w.
def qm_oscillator(w: Real, n: Nat, j: Nat) -> Real:
    return (sqrt(sqrt(w / pi) / factorial(n)) * sqrt(2 * w) ** j * choose(n, j)
        * prod(-real(2 * i + 1) for i in range((n - j) // 2))) if (n + j) % 2 == 0 else 0

def p3(x: Real) -> Real:
    return x * sqrt(x)
def ds(x: Real, y: Real, z: Real, u: Real, v: Real, w: Real) -> Real:
    return (x - u) ** 2 + (y - v) ** 2 + (z - w) ** 2
def md(a: Real, x: Real, b: Real, u: Real) -> Real:
    return (a * x + b * u) / (a + b)
def gov(a: Real, b: Real, r: Real) -> Real:
    return p3(pi / (a + b)) * exp(-(a * b / (a + b)) * r)
def gkin(a: Real, b: Real, r: Real) -> Real:
    return a * b / (a + b) * (3 - 2 * (a * b / (a + b)) * r) * gov(a, b, r)
def tri(a: Nat, b: Nat) -> Nat:
    return max(a, b) * (max(a, b) + 1) // 2 + min(a, b)
def tn(n: Nat) -> Nat:
    return n * (n + 1) // 2
def dl(a: Nat, b: Nat) -> Real:
    return real(1) if a == b else real(0)
def hw(a: Nat, b: Nat) -> Real:
    return 1 / 2 if a == b else real(1)
def tra(i: Nat) -> Nat: ...
def trb(i: Nat) -> Nat: ...
assert all(tra(tri(a, b)) == a and trb(tri(a, b)) == b for a in range(200) for b in range(a + 1))
def nq(A: Nat) -> Real:
    return real(7) if A == 0 else real(4) if A == 1 else real(3)
def nx(A: Nat) -> Real:
    return -0.022 if A == 0 else 0.011 if A == 1 else 0.019
def ny(A: Nat) -> Real:
    return 0.253 if A == 0 else -2.519 if A == 1 else 1.384
def nz(A: Nat) -> Real:
    return real(0) if A < 2 else -3.121 if A == 2 else 3.121
def yk(s: Real) -> Real:
    return exp(-0.13 * sqrt(s)) / sqrt(s)
enn = sum(nq(B) * nq(A) * yk(ds(nx(B), ny(B), nz(B), nx(A), ny(A), nz(A))) for A in range(4) for B in range(A))
def usg(a: Nat, b: Nat) -> Real:
    return real(1) if b < a else -1 if a < b else 0

# Radial functions ka yk(s) + kd / s + kg(s) of s = r^2.
def kn(k: Nat) -> Nat: ...
def ka(k: Nat) -> Real: ...
def kd(k: Nat) -> Real: ...
def kb(k: Nat) -> Real: ...
def kc(k: Nat, j: Nat) -> Real: ...
def kt0(k: Nat, j: Nat) -> Real: ...
def msn() -> Nat: ...
def ms(i: Nat) -> Real: ...
@table(22, 100)
def kt(k: Nat, j: Nat) -> Real:
    return abs(kt0(k, j))
def kpg(k: Nat, e: Real, s: Real) -> Real:
    return sum(max(e * kc(k, j), 0) * exp(-kt(k, j) * s) for j in range(kn(k)))
def kpp(k: Nat, e: Real, s: Real) -> Real:
    return max(e * ka(k), 0) * yk(s) + kpg(k, e, s)
@table(22, msn() + 2)
def kP(k: Nat, i: Nat) -> Real:
    return kpp(k, 1, ms(i)) + kd(k) / ms(i) + abs(kb(k)) * ms(i)
@table(22, msn() + 2)
def kN(k: Nat, i: Nat) -> Real:
    return kpp(k, -1, ms(i))
def kl0(k: Nat, i: Nat) -> Real:
    return kP(k, i + 1) - kN(k, i + 1)
def kl1(k: Nat, i: Nat) -> Real:
    return kP(k, i + 1) + (kP(k, i + 1) - kP(k, i)) / (ms(i + 1) - ms(i)) * (ms(i + 2) - ms(i + 1)) - kN(k, i + 2)
def khd(k: Nat) -> Real:
    return kpp(k, 1, ms(1)) - kpg(k, -1, 0)
def ktl(k: Nat) -> Real:
    return sum(max(kc(k, j), 0) if kt(k, j) == 0 else 0 for j in range(kn(k))) - kN(k, msn() + 1) + abs(kb(k)) * ms(msn() + 1)
assert 0 < msn() and all(0 < ms(i) and ms(i) < ms(i + 1) for i in range(msn() + 1))
assert all(max(-1 * ka(k), 0) * sqrt(ms(1)) <= kd(k) and 0 < khd(k) and 0 < ktl(k)
    and all(0 < kl0(k, i) and 0 < kl1(k, i) for i in range(msn())) for k in range(22))
assert all(1 < khd(2 * k + 2) * khd(2 * k + 3) and 1 < ktl(2 * k + 2) * ktl(2 * k + 3)
    and all(1 < kl0(2 * k + 2, i) * kl0(2 * k + 3, i) and 1 < kl1(2 * k + 2, i) * kl1(2 * k + 3, i) for i in range(msn())) for k in range(8))
def kpot(k: Nat, p: Real, r: Real) -> Real:
    return sum(kc(k, j) * gov(kt(k, j), p, r) for j in range(kn(k)))
def kmat(k: Nat, A: Nat, a: Real, x: Real, y: Real, z: Real, b: Real, u: Real, v: Real, w: Real) -> Real:
    return exp(-(a * b / (a + b)) * ds(x, y, z, u, v, w)) * kpot(k, a + b, ds(nx(A), ny(A), nz(A), md(a, x, b, u), md(a, y, b, v), md(a, z, b, w)))
assert all(kb(k) == 0 for k in range(12)) and all(kb(18 + k) == 0 for k in range(4))

def u_K() -> Nat: ...
def u_n() -> Nat: ...
def u_nc() -> Nat: ...
def u_cl(a: Nat) -> Nat: ...
def u_lo(s: Nat) -> Nat: ...
def u_le(c: Nat) -> Real: ...
def u_x(a: Nat) -> Real: ...
def u_y(a: Nat) -> Real: ...
def u_z(a: Nat) -> Real: ...
@table(u_nc())
def u_ex(c: Nat) -> Real:
    return exp(u_le(c))
@table(u_K())
def u_a(a: Nat) -> Real:
    return u_ex(u_cl(a))
def u_r(a: Nat, b: Nat) -> Real:
    return ds(u_x(a), u_y(a), u_z(a), u_x(b), u_y(b), u_z(b))
@table(u_K(), u_K())
def u_S(a: Nat, b: Nat) -> Real:
    return gov(u_a(a), u_a(b), u_r(a, b))
def u_C0(i: Nat, a: Nat) -> Real: ...
@table(u_n(), u_K())
def u_SC(i: Nat, p: Nat) -> Real:
    return sum(u_S(p, q) * u_C0(i, q) for q in range(u_K()))
@table(u_n(), u_n())
def u_W(i: Nat, j: Nat) -> Real:
    return sum(u_C0(j, p) * u_SC(i, p) for p in range(u_K())) - sum(u_W(k, j) * u_W(k, i) / u_W(k, k) for k in range(i))
@table(u_n(), u_K())
def u_U(i: Nat, p: Nat) -> Real:
    return (u_C0(i, p) - sum(u_W(k, i) / sqrt(u_W(k, k)) * u_U(k, p) for k in range(i))) / sqrt(u_W(i, i))
@table(u_n(), u_K())
def u_C(s: Nat, a: Nat) -> Real:
    return u_U(u_n() - 1 - s, a)
assert u_K() < 200 and u_n() < 200 and u_nc() < 200 and all(u_cl(a) < u_nc() for a in range(u_K())) and all(u_C(s, d) == 0 for s in range(u_n()) for d in range(u_lo(s)))
def u_ce(i: Nat) -> Real:
    return u_ex(tra(i)) + u_ex(trb(i))
@table(tn(u_nc()), tn(u_nc()), kn(0))
def u_f0(i: Nat, l: Nat, j: Nat) -> Real:
    return kc(0, j) * p3(pi * pi / (u_ce(i) * u_ce(l) + kt(0, j) * (u_ce(i) + u_ce(l))))
@table(tn(u_nc()), tn(u_nc()), kn(0))
def u_f1(i: Nat, l: Nat, j: Nat) -> Real:
    return -(u_ce(i) * u_ce(l) * kt(0, j) / (u_ce(i) * u_ce(l) + kt(0, j) * (u_ce(i) + u_ce(l))))
@table(u_K(), u_K())
def u_pq(a: Nat, b: Nat) -> Real:
    return hw(a, b) * exp(-(u_a(a) * u_a(b) / (u_a(a) + u_a(b))) * u_r(a, b))
@table(u_K(), u_K())
def u_px(a: Nat, b: Nat) -> Real:
    return md(u_a(a), u_x(a), u_a(b), u_x(b))
@table(u_K(), u_K())
def u_py(a: Nat, b: Nat) -> Real:
    return md(u_a(a), u_y(a), u_a(b), u_y(b))
@table(u_K(), u_K())
def u_pz(a: Nat, b: Nat) -> Real:
    return md(u_a(a), u_z(a), u_a(b), u_z(b))
def u_E0(i: Nat, l: Nat, r: Real) -> Real:
    return sum(u_f0(i, l, j) * exp(u_f1(i, l, j) * r) for j in range(kn(0)))
def u_E1(a: Nat, b: Nat, c: Nat, d: Nat) -> Real:
    return hw(a, c) * (u_pq(a, b) * u_pq(c, d) * u_E0(tri(u_cl(a), u_cl(b)), tri(u_cl(c), u_cl(d)),
        ds(u_px(a, b), u_py(a, b), u_pz(a, b), u_px(c, d), u_py(c, d), u_pz(c, d)))) if c <= a else 0
@table(tn(u_K()), tn(u_K()))
def u_E2(i: Nat, l: Nat) -> Real:
    return u_E1(tra(i), trb(i), tra(l), trb(l))
def u_T0(i: Nat, s: Nat, c: Nat, l: Nat) -> Real:
    return sum(u_C(s, l + d) * u_E2(i, tri(c, l + d)) for d in range(c + 1 - l))
@table(tn(u_K()), u_n(), u_K())
def u_T1(i: Nat, s: Nat, c: Nat) -> Real:
    return u_T0(i, s, c, u_lo(s)) if c <= tra(i) else 0
def u_T2(i: Nat, r: Nat, s: Nat, l: Nat) -> Real:
    return sum(u_C(r, l + c) * u_T1(i, s, l + c) for c in range(tra(i) + 1 - l))
def u_T3(i: Nat, r: Nat, s: Nat) -> Real:
    return u_T2(i, r, s, max(u_lo(r), u_lo(s))) + u_T2(i, s, r, max(u_lo(s), u_lo(r)))
@table(tn(u_n()), tn(u_K()))
def u_T4(j: Nat, i: Nat) -> Real:
    return u_T3(i, tra(j), trb(j))
def u_T5(j: Nat, s: Nat, c: Nat, l: Nat) -> Real:
    return sum(u_C(s, l + d) * u_T4(j, tri(c, l + d)) for d in range(c + 1 - l))
@table(tn(u_n()), u_n(), u_K())
def u_T6(j: Nat, s: Nat, c: Nat) -> Real:
    return u_T5(j, s, c, u_lo(s))
def u_T7(j: Nat, r: Nat, s: Nat, l: Nat) -> Real:
    return sum(u_C(r, l + c) * u_T6(j, s, l + c) for c in range(u_K() - l))
def u_T8(j: Nat, r: Nat, s: Nat) -> Real:
    return u_T7(j, r, s, max(u_lo(r), u_lo(s))) + u_T7(j, s, r, max(u_lo(s), u_lo(r)))
@table(tn(u_n()), tn(u_n()))
def u_T9(j: Nat, i: Nat) -> Real:
    return u_T8(j, tra(i), trb(i))
def u_g(p: Nat, q: Nat, r: Nat, s: Nat) -> Real:
    return u_T9(tri(r, s), tri(p, q)) + u_T9(tri(p, q), tri(r, s))
assert all(0 < u_W(i, i) for i in range(u_n()))

uM = 2 * u_n()
uV = uM - 17
def upar(p: Nat) -> Nat: ...
def utd(a: Nat, i: Nat) -> Real: ...
def uch(p: Nat) -> Nat:
    return p % 2 + 3 * upar(p // 2)
@table(uM, uM, 17, 17)
def ut(a: Nat, b: Nat, i: Nat, j: Nat) -> Real:
    return usg(a, b) * usg(i, j) * utd(tri(a, b), tri(i, j)) if (uch(a) + uch(b)) % 6 == (uch(i) + uch(j)) % 6 else 0
def u22(a: Nat, b: Nat, c: Nat, d: Nat) -> Real:
    return sum(ut(a, b, i, j) * ut(c, d, i, j) for i in range(17) for j in range(i)) if (uch(a) + uch(b)) % 6 == (uch(c) + uch(d)) % 6 else 0
@table(uM, uM)
def u11(a: Nat, c: Nat) -> Real:
    return sum(u22(a, 17 + b, c, 17 + b) for b in range(uV))
uN = 1 + 1 / 2 * sum(u11(17 + a, 17 + a) for a in range(uV))
def uZZ(a: Nat, i: Nat, c: Nat, k: Nat) -> Real:
    return sum(ut(a, 17 + b, i, j) * ut(c, 17 + b, k, j) for b in range(uV) for j in range(17)) if (uch(a) + uch(k)) % 6 == (uch(c) + uch(i)) % 6 else 0
@table(17, 17)
def uY1(i: Nat, k: Nat) -> Real:
    return 1 / 2 * sum(uZZ(17 + a, i, 17 + a, k) for a in range(uV))
def uY2(i: Nat, j: Nat, k: Nat, l: Nat) -> Real:
    return 1 / 2 * sum(ut(17 + a, 17 + b, i, j) * ut(17 + a, 17 + b, k, l) for a in range(uV) for b in range(uV)) if (uch(i) + uch(j)) % 6 == (uch(k) + uch(l)) % 6 else 0
def uD1(p: Nat, q: Nat) -> Real:
    return (dl(p, q) * uN - uY1(q, p) if q < 17 else 0) if p < 17 else (0 if q < 17 else u11(p, q))
def uD2(p: Nat, r: Nat, q: Nat, s: Nat) -> Real:
    return (dl(r, s) * uD1(p, q) - dl(s, p) * uD1(r, q) + dl(r, q) * uY1(s, p) - dl(p, q) * uY1(s, r) + uY2(s, q, r, p) if p < 17 else
        (0 if q < 17 else dl(r, s) * u11(p, q) - uZZ(p, s, q, r) if s < 17 else 0) if r < 17 else
        ut(p, r, s, q) if q < 17 else 0 if s < 17 else u22(p, r, q, s))
ulam = 1 + 136 * kd(0)
@table(u_K(), u_K())
def uh0(a: Nat, b: Nat) -> Real:
    return gkin(u_a(a), u_a(b), u_r(a, b)) + sum(nq(A) / ulam * kmat(1, A, u_a(a), u_x(a), u_y(a), u_z(a), u_a(b), u_x(b), u_y(b), u_z(b)) for A in range(4))
@table(u_n(), u_K())
def uh1(q: Nat, a: Nat) -> Real:
    return sum(u_C(q, b) * uh0(a, b) for b in range(u_K()))
def uh(p: Nat, q: Nat) -> Real:
    return sum(u_C(p // 2, a) * uh1(q // 2, a) for a in range(u_K())) if p % 2 == q % 2 else 0
def ugs(p: Nat, q: Nat, r: Nat, s: Nat) -> Real:
    return u_g(p // 2, q // 2, r // 2, s // 2) if p % 2 == q % 2 and r % 2 == s % 2 else 0
uE1 = sum(uh(p, q) * uD1(p, q) for p in range(uM) for q in range(uM))
@table(uM, uM)
def uE0(p: Nat, q: Nat) -> Real:
    return sum((ugs(p, q, r, s) - ugs(p, s, r, q)) * uD2(p, r, q, s) for r in range(p) for s in range(q)) if q <= p else 0
uE2 = sum(hw(p, q) * (2 * uE0(p, q)) for p in range(uM) for q in range(p + 1))
uE = show(enn + (ulam * uE1 + uE2) / uN)
assert 17 <= uM and ka(0) == -1 and ka(1) == 1 and kd(1) == 0 and 0 < uN and all(0 < u_W(i, i) for i in range(u_n()))

def l_K() -> Nat: ...
def l_n() -> Nat: ...
def l_nc() -> Nat: ...
def l_cl(a: Nat) -> Nat: ...
def l_lo(s: Nat) -> Nat: ...
def l_le(c: Nat) -> Real: ...
def l_x(a: Nat) -> Real: ...
def l_y(a: Nat) -> Real: ...
def l_z(a: Nat) -> Real: ...
@table(l_nc())
def l_ex(c: Nat) -> Real:
    return exp(l_le(c))
@table(l_K())
def l_a(a: Nat) -> Real:
    return l_ex(l_cl(a))
def l_r(a: Nat, b: Nat) -> Real:
    return ds(l_x(a), l_y(a), l_z(a), l_x(b), l_y(b), l_z(b))
@table(l_K(), l_K())
def l_S(a: Nat, b: Nat) -> Real:
    return gov(l_a(a), l_a(b), l_r(a, b))
def l_C0(i: Nat, a: Nat) -> Real: ...
@table(l_n(), l_K())
def l_SC(i: Nat, p: Nat) -> Real:
    return sum(l_S(p, q) * l_C0(i, q) for q in range(l_K()))
@table(l_n(), l_n())
def l_W(i: Nat, j: Nat) -> Real:
    return sum(l_C0(j, p) * l_SC(i, p) for p in range(l_K())) - sum(l_W(k, j) * l_W(k, i) / l_W(k, k) for k in range(i))
@table(l_n(), l_K())
def l_U(i: Nat, p: Nat) -> Real:
    return (l_C0(i, p) - sum(l_W(k, i) / sqrt(l_W(k, k)) * l_U(k, p) for k in range(i))) / sqrt(l_W(i, i))
@table(l_n(), l_K())
def l_C(s: Nat, a: Nat) -> Real:
    return l_U(l_n() - 1 - s, a)
assert l_K() < 200 and l_n() < 200 and l_nc() < 200 and all(l_cl(a) < l_nc() for a in range(l_K())) and all(l_C(s, d) == 0 for s in range(l_n()) for d in range(l_lo(s)))
def l_ce(i: Nat) -> Real:
    return l_ex(tra(i)) + l_ex(trb(i))
@table(tn(l_nc()), tn(l_nc()), kn(3))
def l_f0(i: Nat, l: Nat, j: Nat) -> Real:
    return kc(3, j) * p3(pi * pi / (l_ce(i) * l_ce(l) + kt(3, j) * (l_ce(i) + l_ce(l))))
@table(tn(l_nc()), tn(l_nc()), kn(3))
def l_f1(i: Nat, l: Nat, j: Nat) -> Real:
    return -(l_ce(i) * l_ce(l) * kt(3, j) / (l_ce(i) * l_ce(l) + kt(3, j) * (l_ce(i) + l_ce(l))))
@table(l_K(), l_K())
def l_pq(a: Nat, b: Nat) -> Real:
    return hw(a, b) * exp(-(l_a(a) * l_a(b) / (l_a(a) + l_a(b))) * l_r(a, b))
@table(l_K(), l_K())
def l_px(a: Nat, b: Nat) -> Real:
    return md(l_a(a), l_x(a), l_a(b), l_x(b))
@table(l_K(), l_K())
def l_py(a: Nat, b: Nat) -> Real:
    return md(l_a(a), l_y(a), l_a(b), l_y(b))
@table(l_K(), l_K())
def l_pz(a: Nat, b: Nat) -> Real:
    return md(l_a(a), l_z(a), l_a(b), l_z(b))
def l_E0(i: Nat, l: Nat, r: Real) -> Real:
    return sum(l_f0(i, l, j) * exp(l_f1(i, l, j) * r) for j in range(kn(3)))
def l_E1(a: Nat, b: Nat, c: Nat, d: Nat) -> Real:
    return hw(a, c) * (l_pq(a, b) * l_pq(c, d) * l_E0(tri(l_cl(a), l_cl(b)), tri(l_cl(c), l_cl(d)),
        ds(l_px(a, b), l_py(a, b), l_pz(a, b), l_px(c, d), l_py(c, d), l_pz(c, d)))) if c <= a else 0
@table(tn(l_K()), tn(l_K()))
def l_E2(i: Nat, l: Nat) -> Real:
    return l_E1(tra(i), trb(i), tra(l), trb(l))
def l_T0(i: Nat, s: Nat, c: Nat, l: Nat) -> Real:
    return sum(l_C(s, l + d) * l_E2(i, tri(c, l + d)) for d in range(c + 1 - l))
@table(tn(l_K()), l_n(), l_K())
def l_T1(i: Nat, s: Nat, c: Nat) -> Real:
    return l_T0(i, s, c, l_lo(s)) if c <= tra(i) else 0
def l_T2(i: Nat, r: Nat, s: Nat, l: Nat) -> Real:
    return sum(l_C(r, l + c) * l_T1(i, s, l + c) for c in range(tra(i) + 1 - l))
def l_T3(i: Nat, r: Nat, s: Nat) -> Real:
    return l_T2(i, r, s, max(l_lo(r), l_lo(s))) + l_T2(i, s, r, max(l_lo(s), l_lo(r)))
@table(tn(l_n()), tn(l_K()))
def l_T4(j: Nat, i: Nat) -> Real:
    return l_T3(i, tra(j), trb(j))
def l_T5(j: Nat, s: Nat, c: Nat, l: Nat) -> Real:
    return sum(l_C(s, l + d) * l_T4(j, tri(c, l + d)) for d in range(c + 1 - l))
@table(tn(l_n()), l_n(), l_K())
def l_T6(j: Nat, s: Nat, c: Nat) -> Real:
    return l_T5(j, s, c, l_lo(s))
def l_T7(j: Nat, r: Nat, s: Nat, l: Nat) -> Real:
    return sum(l_C(r, l + c) * l_T6(j, s, l + c) for c in range(l_K() - l))
def l_T8(j: Nat, r: Nat, s: Nat) -> Real:
    return l_T7(j, r, s, max(l_lo(r), l_lo(s))) + l_T7(j, s, r, max(l_lo(s), l_lo(r)))
@table(tn(l_n()), tn(l_n()))
def l_T9(j: Nat, i: Nat) -> Real:
    return l_T8(j, tra(i), trb(i))
def l_g(p: Nat, q: Nat, r: Nat, s: Nat) -> Real:
    return l_T9(tri(r, s), tri(p, q)) + l_T9(tri(p, q), tri(r, s))
assert all(0 < l_W(i, i) for i in range(l_n()))

nn = l_n() * l_n()
def fb(c: Nat, k: Nat, i: Nat) -> Nat: ...
def fo(t: Nat, l: Nat) -> Nat: ...
def fp(t: Nat, I: Nat) -> Nat: ...
def frm() -> Nat: ...
def fs(t: Nat, I: Nat) -> Real: ...
def fl(t: Nat, I: Nat) -> Nat: ...
def fr(t: Nat, l: Nat) -> Nat: ...
def fz(x: Nat) -> Nat:
    return 8388608 + x // 2 if x % 2 == 0 else 8388607 - x // 2
def fB(k: Nat, i: Nat) -> Nat:
    return fz(fb(0, k, i) + 256 * fb(1, k, i) + 65536 * fb(2, k, i))
@table(4, nn + 1, frm())
def fF(t: Nat, I: Nat, k: Nat) -> Nat:
    return fB(fo(t, fl(t, I)) + k, fp(t, I)) if k < fr(t, fl(t, I)) else 0
@table(4, nn + 1)
def fS(t: Nat, I: Nat) -> Nat:
    return sum(fF(t, I, k) for k in range(fr(t, fl(t, I))))
@table(4, nn + 1, nn + 1)
def fG(t: Nat, I: Nat, J: Nat) -> Nat:
    return sum(fF(t, I, k) * fF(t, J, k) for k in range(fr(t, fl(t, I)))) if J <= I and fl(t, I) == fl(t, J) else 0
def fU(t: Nat, I: Nat, J: Nat) -> Real:
    return fs(t, I) * fs(t, J) * (real(fG(t, max(I, J), min(I, J)) + fr(t, fl(t, I)) * 70368744177664) - 8388608 * (fS(t, I) + fS(t, J))) if fl(t, I) == fl(t, J) else 0

def gC() -> Nat: ...
def gJ() -> Nat: ...
def gm(a: Nat) -> Nat: ...
def gd(a: Nat, k: Nat) -> Real: ...
def gCd(a: Nat, i: Nat) -> Real: ...
gN = gC() + 4 * gJ()
def gt(a: Nat) -> Real:
    return abs(gd(a, 0)) if a < gC() else kt(2 * ((a - gC()) // gJ() + 1) + 2, 1 + (a - gC()) % gJ())
def gx(a: Nat) -> Real:
    return gd(a, 1) if a < gC() else nx((a - gC()) // gJ())
def gy(a: Nat) -> Real:
    return gd(a, 2) if a < gC() else ny((a - gC()) // gJ())
def gz(a: Nat) -> Real:
    return gd(a, 3) if a < gC() else nz((a - gC()) // gJ())
def gq(b: Nat) -> Real:
    return kc(2 * (b // gJ() + 1) + 2, 1 + b % gJ())
def gu(m: Nat) -> Real:
    return 1 / (2 * kt(2, m + 1))
def gsz(a: Nat) -> Real:
    return 1 / gt(a) - gu(gm(a))
def gal(m: Nat) -> Real:
    return -kc(2, m + 1) * sqrt(gu(m) + gu(m)) ** 3
def gw(a: Nat) -> Real:
    return sqrt(1 / gt(a)) ** 3 / gal(gm(a))
def gck(r: Real, s: Real) -> Real:
    return exp(-r / s) / sqrt(s) ** 3
@table(gN, gN)
def gK(a: Nat, b: Nat) -> Real:
    return gal(gm(b)) * (gw(a) * gw(b) * gck(ds(gx(a), gy(a), gz(a), gx(b), gy(b), gz(b)), gsz(a) + gsz(b))) if gm(a) == gm(b) else 0
assert 0 < kn(2) and kt(2, 0) == 0 and all(0 < gu(m) and 0 < gal(m) for m in range(kn(2) - 1)) and all(gm(a) < kn(2) - 1 and 0 < gsz(a) for a in range(gN))
@table(tn(l_n()), gC())
def gKC(j: Nat, a: Nat) -> Real:
    return sum(gK(a, b) * gCd(b, j) for b in range(gC()))
@table(tn(l_n()), tn(l_n()))
def gV0(i: Nat, j: Nat) -> Real:
    return sum(gCd(a, i) * gKC(j, a) for a in range(gC()))
@table(l_n(), l_n())
def gsg(p: Nat, q: Nat) -> Real:
    return usg(p, q)
def gV(p: Nat, q: Nat, r: Nat, s: Nat) -> Real:
    return gsg(p, q) * gsg(r, s) * gV0(tri(p, q), tri(r, s))
gE = sum(gq(a) * gK(gC() + a, gC() + b) * gq(b) for a in range(4 * gJ()) for b in range(4 * gJ()))
gself = sum(-kc(2, m + 1) for m in range(kn(2) - 1))

def hmat(p: Real, q: Real, r: Real, t: Real) -> Real:
    d = 1 / (p + 4 * q * t)
    return p3(pi * d) * exp(r * d)
def qmat0(k: Nat, p: Real, q: Real, r: Real) -> Real:
    return sum(kc(k, j + 1) * hmat(p, q, r, kt(k, j + 1)) for j in range(kn(k) - 1))
def qmat(k: Nat, a: Real, b: Real, r: Real) -> Real:
    return 2 * abs(kb(k)) * gkin(a, b, r) + kc(k, 0) * gov(a, b, r) + qmat0(k, a + b, a * b, -(a * b * r))
assert all(0 < kn(12 + k) and 0 <= kc(12 + k, 0) and kt(12 + k, 0) == 0 and all(0 < kt(12 + k, j + 1) for j in range(kn(12 + k) - 1)) for k in range(6))

def wS() -> Nat: ...
def wJ() -> Nat: ...
def wE() -> Nat: ...
def wR() -> Nat: ...
def wd(s: Nat, j: Nat) -> Real: ...
def wt0(s: Nat, j: Nat) -> Real: ...
def wL(s: Nat) -> Real: ...
def ws(e: Nat) -> Nat: ...
def wp(e: Nat, k: Nat) -> Real: ...
def wU(p: Nat, a: Nat) -> Real: ...
def wA(m: Nat, e: Nat) -> Real: ...
def wY(m: Nat, i: Nat) -> Real: ...
def wt(s: Nat, j: Nat) -> Real:
    return wt0(s, j) if 0 < wt0(s, j) else 1
def wa(s: Nat, j: Nat) -> Real:
    return 1 / (4 * wt(s, j))
def wc(s: Nat, j: Nat) -> Real:
    return wd(s, j) * p3(wa(s, j) / pi)
@table(wE())
def ww(e: Nat) -> Real:
    return exp(wp(e, 0))
assert kn(14) - 1 == wS() * wJ() * wJ() and all(kc(14, i + 1) == -(wL(i // wJ() // wJ()) * wd(i // wJ() // wJ(), i // wJ() % wJ()) * wd(i // wJ() // wJ(), i % wJ()))
    and kt(14, i + 1) == wt(i // wJ() // wJ(), i // wJ() % wJ()) + wt(i // wJ() // wJ(), i % wJ()) for i in range(wS() * wJ() * wJ()))
assert all(0 < wL(s) for s in range(wS())) and all(ws(e) < wS() for e in range(wE())) and ka(2) == 1 and kd(2) == 0 and ka(3) == 0 and kd(3) == 0
@table(wS(), l_K(), wJ())
def zc(s: Nat, a: Nat, j: Nat) -> Real:
    return wc(s, j) * p3(pi / (wa(s, j) + l_a(a)))
@table(wS(), l_K(), wJ())
def za(s: Nat, a: Nat, j: Nat) -> Real:
    return wa(s, j) * l_a(a) / (wa(s, j) + l_a(a))
@table(wS(), l_K(), l_K(), wJ(), wJ(), 5)
def zp(s: Nat, a: Nat, b: Nat, j: Nat, k: Nat, i: Nat) -> Real:
    return (zc(s, a, j) * zc(s, b, k) * exp(-(za(s, a, j) * za(s, b, k) / (za(s, a, j) + za(s, b, k))) * l_r(a, b)) if i == 0 else
        md(za(s, a, j), l_x(a), za(s, b, k), l_x(b)) if i == 1 else md(za(s, a, j), l_y(a), za(s, b, k), l_y(b)) if i == 2 else
        md(za(s, a, j), l_z(a), za(s, b, k), l_z(b)) if i == 3 else za(s, a, j) + za(s, b, k))
def zI(s: Nat, w: Real, x: Real, y: Real, z: Real, a: Nat, b: Nat) -> Real:
    return sum(zp(s, a, b, j, k, 0) * gov(w, zp(s, a, b, j, k, 4), ds(x, y, z, zp(s, a, b, j, k, 1), zp(s, a, b, j, k, 2), zp(s, a, b, j, k, 3))) for j in range(wJ()) for k in range(wJ()))
@table(l_K(), l_K())
def zM(a: Nat, b: Nat) -> Real:
    return sum(wU(p, a) * (2 * l_C(p, b) + wU(p, b)) for p in range(l_n()))
def zx(s: Nat) -> Real:
    return 0.000001 + sum(wc(s, j) * sum(wc(s, k) * gov(wa(s, j), wa(s, k), 0) for k in range(wJ())) for j in range(wJ()))
def zN(s: Nat, w: Real, x: Real, y: Real, z: Real) -> Real:
    return zx(s) * p3(pi / w) + sum(hw(a, b) * ((zM(a, b) + zM(b, a)) * zI(s, w, x, y, z, a, b)) for a in range(l_K()) for b in range(a + 1))
def wr(e: Nat, f: Nat) -> Real:
    return ds(wp(e, 1), wp(e, 2), wp(e, 3), wp(f, 1), wp(f, 2), wp(f, 3))
def wCo(e: Nat, f: Nat) -> Real:
    return exp(-(ww(e) * ww(f) / (ww(e) + ww(f))) * wr(e, f)) * zN(ws(e), ww(e) + ww(f), md(ww(e), wp(e, 1), ww(f), wp(f, 1)),
        md(ww(e), wp(e, 2), ww(f), wp(f, 2)), md(ww(e), wp(e, 3), ww(f), wp(f, 3))) / (2 * wL(ws(e))) if ws(e) == ws(f) else 0
def wsg(e: Nat, j: Nat, k: Nat) -> Real:
    return wa(ws(e), j) + wa(ws(e), k) + ww(e)
@table(wE(), wJ(), wJ())
def ec(e: Nat, j: Nat, k: Nat) -> Real:
    return wc(ws(e), j) * wc(ws(e), k) * p3(pi / wsg(e, j, k))
@table(wE(), wJ(), wJ())
def ea(e: Nat, j: Nat, k: Nat) -> Real:
    return wa(ws(e), j) * ww(e) / wsg(e, j, k)
@table(wE(), wJ(), wJ())
def et(e: Nat, j: Nat, k: Nat) -> Real:
    return wa(ws(e), j) * wa(ws(e), k) / wsg(e, j, k)
pi2 = pi * pi
def ev0(m: Real, s: Real, t: Real, r: Real) -> Real:
    d = 1 / (m + t * s)
    return p3(d) * exp(r * t * d)
def ev1(m: Real, s: Real, t: Real, r: Real) -> Real:
    return sum(kc(3, i) * ev0(m, s, kt(3, i) + t, r) for i in range(kn(3)))
def ev2(p: Real, q: Real, t: Real, r: Real) -> Real:
    return p3(pi2) * ev1(p * q, p + q, t, -(p * q * r))
def ev3(e: Nat, c: Real, d: Real, t: Real, a: Real, x: Real, y: Real, z: Real, b: Real, u: Real, v: Real, w: Real) -> Real:
    return exp(-(c * a / (c + a)) * ds(wp(e, 1), wp(e, 2), wp(e, 3), x, y, z)) * exp(-(d * b / (d + b)) * ds(wp(e, 1), wp(e, 2), wp(e, 3), u, v, w)) * ev2(c + a, d + b, t,
        ds(md(c, wp(e, 1), a, x), md(c, wp(e, 2), a, y), md(c, wp(e, 3), a, z), md(d, wp(e, 1), b, u), md(d, wp(e, 2), b, v), md(d, wp(e, 3), b, w)))
def ev4(e: Nat, t: Real, a: Real, x: Real, y: Real, z: Real, b: Real, u: Real, v: Real, w: Real) -> Real:
    return sum(ec(e, j, k) * ev3(e, ea(e, j, k), ea(e, k, j), et(e, j, k) + t, a, x, y, z, b, u, v, w) for j in range(wJ()) for k in range(wJ()))
@table(wE(), l_K(), l_K(), 2)
def w0(e: Nat, a: Nat, b: Nat, t: Nat) -> Real:
    return (zI(ws(e), ww(e), wp(e, 1), wp(e, 2), wp(e, 3), a, b) if t == 0 else ev4(e, 0, l_a(a), l_x(a), l_y(a), l_z(a), l_a(b), l_x(b), l_y(b), l_z(b))) if b <= a else 0
@table(2, wR(), l_K(), l_K())
def w1(t: Nat, m: Nat, a: Nat, b: Nat) -> Real:
    return sum(wA(m, e) * w0(e, max(a, b), min(a, b), t) for e in range(wE()))
@table(2, wR(), l_K(), l_n())
def w2(t: Nat, m: Nat, a: Nat, q: Nat) -> Real:
    return sum((wU(q, b) if t == 0 else l_C(q, b)) * w1(t, m, a, b) for b in range(l_K()))
@table(2, wR(), l_n(), l_n())
def w3(t: Nat, m: Nat, p: Nat, q: Nat) -> Real:
    return sum((wU(p, a) if t == 0 else l_C(p, a)) * w2(t, m, a, q) for a in range(l_K()))
@table(wE(), wE())
def wG0(e: Nat, f: Nat) -> Real:
    return wCo(e, f) + sum(ec(f, j, k) * ev4(e, et(f, j, k), ea(f, j, k), wp(f, 1), wp(f, 2), wp(f, 3), ea(f, k, j), wp(f, 1), wp(f, 2), wp(f, 3))
        for j in range(wJ()) for k in range(wJ())) if f <= e else 0
def wBs(p: Nat, q: Nat, r: Nat, s: Nat) -> Real:
    return hw(r, s) * (l_g(r, p, s, q) + l_g(s, p, r, q))
@table(tn(l_n()), l_n(), l_n())
def wB1(j: Nat, r: Nat, s: Nat) -> Real:
    return wBs(tra(j), trb(j), r, s)
@table(tn(l_n()), wR())
def wBO(j: Nat, m: Nat) -> Real:
    return sum(w3(0, m, r, s) * wB1(j, r, s) for r in range(l_n()) for s in range(r + 1))
def wO(m: Nat, I: Nat) -> Real:
    return w3(0, m, I // l_n(), I % l_n())
def wV(m: Nat, I: Nat) -> Real:
    return w3(1, m, I // l_n(), I % l_n()) - wBO(tri(I // l_n(), I % l_n()), m)
@table(wR(), wR())
def wRR(m: Nat, n: Nat) -> Real:
    return (sum(wA(m, e) * wG0(max(e, f), min(e, f)) * wA(n, f) for e in range(wE()) for f in range(wE()))
        - sum(wO(n, I) * (w3(1, m, I // l_n(), I % l_n()) + wV(m, I)) for I in range(nn)))
@table(nn, wR())
def wZ(J: Nat, m: Nat) -> Real:
    return 2 * wV(m, J) + sum(wRR(m, n) * wY(n, tri(J // l_n(), J % l_n())) for n in range(wR()))
@table(tn(l_n()), nn)
def wLR(i: Nat, J: Nat) -> Real:
    return sum(wY(m, i) * wZ(J, m) for m in range(wR()))
def wB(I: Nat, J: Nat) -> Real:
    return l_g(I // l_n(), J // l_n(), I % l_n(), J % l_n()) + wLR(tri(I // l_n(), I % l_n()), J)

def mI(m: Nat) -> Nat: ...
def mpos(I: Nat) -> Nat: ...
def mpr(m: Nat) -> Nat: ...
def mbk(m: Nat) -> Nat: ...
def moff(b: Nat) -> Nat: ...
def msz(b: Nat) -> Nat: ...
def mal(m: Nat) -> Real: ...
def msc(m: Nat) -> Real: ...
def mu(t: Nat) -> Real: ...
def mde() -> Real: ...
def mee() -> Real: ...
assert moff(0) == 0 and moff(4) == nn and all(moff(b + 1) == moff(b) + msz(b) and all(mbk(moff(b) + i) == b for i in range(msz(b))) for b in range(4))
assert all(mI(m) < nn and mpos(m) < nn and mpos(mI(m)) == m and mI(mpos(m)) == m and mpr(m) < nn and mpr(mpr(m)) == m and mal(mpr(m)) == -mal(m) and 0 < msc(m) for m in range(nn))
def mU(t: Nat, p: Nat, q: Nat, r: Nat, s: Nat) -> Real:
    return fU(t, p * l_n() + q, r * l_n() + s)
def mX4(a: Nat, b: Nat, c: Nat, d: Nat) -> Real:
    return gV(a, c, d, b) + 2 * (mU(0, a, c, d, b) - mU(1, a, c, d, b) - mU(1, a, d, c, b) - mU(1, b, c, d, a) + mU(2, a, b, c, d))
@table(nn, nn)
def mXX(I: Nat, J: Nat) -> Real:
    return mX4(I // l_n(), I % l_n(), J // l_n(), J % l_n())
def mdx() -> Real: ...
def mXd(I: Nat, J: Nat) -> Real:
    return mXX(I, J) - abs(mdx()) if I == J else mXX(I, J)
def mF(t: Nat, m: Nat, k: Nat) -> Real:
    return wB(mI(m), mI(k)) if t == 0 else mXd(mI(m), mI(k))
@table(2, nn)
def msf(t: Nat, m: Nat) -> Real:
    return msc(m) if t == 0 else 1 / (msc(m) * (mal(m) ** 2 + 1))
def mR(t: Nat, m: Nat, k: Nat) -> Real:
    return mal(m) * (mal(k) * mF(t, m, k) + mF(t, m, mpr(k))) + (mal(k) * mF(t, mpr(m), k) + mF(t, mpr(m), mpr(k)))
def mH(t: Nat, m: Nat, k: Nat) -> Real:
    return msf(t, m) * msf(t, k) * (mR(t, m, k) + mR(t, k, m)) * 0.5 + (2 * mde() if m == k else 0)
def qz0(k: Nat, x: Real, lo: Nat, h: Nat) -> Nat:
    return lo if k == 0 else qz0(k - 1, x, lo + h if real(lo + h) < x else lo, h // 2)
def qz(x: Real) -> Nat:
    return qz0(32, x + 2147483648.4999123, 0, 2147483648)
@table(2, nn, msz(0))
def mq0(t: Nat, m: Nat, k: Nat) -> Nat:
    return qz(mH(t, m, moff(mbk(m)) + k) / mu(t)) if moff(mbk(m)) + k <= m else 0
def mq1(t: Nat, o: Nat, i: Nat, k: Nat) -> Nat:
    return mq0(t, o + max(i, k), min(i, k))
@table(nn, msz(0))
def mB(m: Nat, k: Nat) -> Nat:
    return mq1(0, moff(mbk(m)), m - moff(mbk(m)), k) if k < msz(mbk(m)) else 0
@table(nn, msz(0))
def mX(m: Nat, k: Nat) -> Nat:
    return mq1(1, moff(mbk(m)), m - moff(mbk(m)), k) if k < msz(mbk(m)) else 0
def mD(t: Nat, m: Nat, k: Nat) -> Real:
    return mu(t) * (real(mB(m, k - moff(mbk(m))) if t == 0 else mX(m, k - moff(mbk(m)))) - 2147483648) if mbk(m) == mbk(k) else 0
@table(2, nn)
def mEr(t: Nat, m: Nat) -> Real:
    return sum((2 * mH(t, m, k) - mD(t, m, k) - mD(t, k, m)) ** 2 for k in range(m + 1))
assert 0 < mde() and 0 < mee() and all(show(sum(mEr(t, m) for m in range(nn))) <= 2 * mde() ** 2 for t in range(2))
@table(nn)
def mBs(m: Nat) -> Nat:
    return sum(mB(m, k) for k in range(msz(mbk(m))))
@table(nn)
def mXs(m: Nat) -> Nat:
    return sum(mX(m, k) for k in range(msz(mbk(m))))
def mfix(p: Nat, a: Nat, b: Nat, d: Nat) -> Real:
    return 4096 * real(p) - 2147483648 * real(a + b) + real(d) * 4611686018427387904
def mT0(i: Nat, j: Nat, d: Nat) -> Real:
    return mu(1) * mu(0) * mfix(sum(mX(i, k) * mB(j, k) // 4096 for k in range(d)), mXs(i), mBs(j), d)
@table(nn, msz(0))
def mT1(m: Nat, k: Nat) -> Real:
    return mT0(moff(mbk(m)) + k, m, msz(mbk(m))) if k < msz(mbk(m)) else 0
@table(nn, msz(0))
def mT(m: Nat, k: Nat) -> Nat:
    return qz(mT1(m, k) / mu(2))
@table(nn)
def mTs(m: Nat) -> Nat:
    return sum(mT(m, k) for k in range(msz(mbk(m))))
def mW(i: Nat, j: Nat, d: Nat) -> Real:
    return mu(0) * mu(2) * mfix(sum(mB(i, k) * mT(j, k) // 4096 for k in range(d)), mBs(i), mTs(j), d)
assert all(msz(b) * (mu(2) + abs(mu(1) * mu(0)) * (4096 * real(msz(b)))) <= 2 * mde() and msz(b) * (abs(mu(0) * mu(2)) * (4096 * real(msz(b)))) <= mee()
    and all(abs(mu(2) * (real(mT(moff(b) + j, k)) - 2147483648) - mT1(moff(b) + j, k)) <= mu(2) for j in range(msz(b)) for k in range(msz(b)))
    and psd(msz(b), lambda i, j: mu(0) * (real(mB(moff(b) + i, j)) - 2147483648) - mW(moff(b) + i, moff(b) + j, msz(b)) - (2 * mee() if i == j else 0)) for b in range(4))
@table(l_n(), l_n())
def mh(p: Nat, r: Nat) -> Real:
    return 2 * fU(0, p * l_n() + r, nn) - fU(3, p, r) + sum(gV(p, q, r, q) / 2 + mU(0, p, q, r, q) + 3 * mU(1, p, q, r, q) - 2 * mU(2, p, q, r, q)
        + -2 * mU(2, q, p, q, r) + mU(2, q, p, r, q) + mU(2, p, q, q, r) for q in range(l_n()))
mC = fU(0, nn, nn) + 2 * sum(fU(3, p, p) for p in range(l_n())) + sum(4 * mU(2, p, q, p, q) + -2 * mU(2, p, q, q, p) for p in range(l_n()) for q in range(l_n()))

def cN() -> Nat: ...
def cla(c: Nat) -> Real: ...
def clw(c: Nat) -> Real: ...
def cx(c: Nat) -> Real: ...
def cy(c: Nat) -> Real: ...
def cz(c: Nat) -> Real: ...
def vr(c: Nat) -> Real: ...
def v0(w: Nat) -> Real: ...
def oeps() -> Real: ...
def vdep() -> Nat: ...
def vd() -> Real: ...
@table(cN())
def ca(c: Nat) -> Real:
    return exp(cla(c))
def vn(w: Nat) -> Nat:
    return cN() + 4 * 64 if w == 0 else cN()
@table(vn(0))
def va(c: Nat) -> Real:
    return ca(c) if c < cN() else kt(2 * ((c - cN()) // 64 + 1) + 2, (c - cN()) % 64)
@table(vn(0))
def vx(c: Nat) -> Real:
    return cx(c) if c < cN() else nx((c - cN()) // 64)
@table(vn(0))
def vy(c: Nat) -> Real:
    return cy(c) if c < cN() else ny((c - cN()) // 64)
@table(vn(0))
def vz(c: Nat) -> Real:
    return cz(c) if c < cN() else nz((c - cN()) // 64)
def vk(A: Nat, j: Nat) -> Real:
    return kc(2 * (A + 1) + 2, j) if j < kn(2 * (A + 1) + 2) else 0
@table(2, vn(0))
def vw(w: Nat, c: Nat) -> Real:
    return (exp(clw(c)) if w == 0 else -(exp(clw(c)) / ca(c))) if c < cN() else -(1 + oeps()) * vk((c - cN()) // 64, (c - cN()) % 64)
def vnd(w: Real, a: Real, t: Real, d: Real) -> Real:
    return exp(-a * t ** 2 + (a * d ** 2 / 4 if w < 0 else -((a * d * (2 * abs(t) + d)) ** 2 / 8)))
@table(2, vn(0))
def vf(w: Nat, c: Nat) -> Real:
    return min(vw(w, c), 0) * exp(-va(c) * vr(c) ** 2)
def vgap(P: Real, X: Real, d: Real) -> Real:
    return max(max(X - P, P - (X + 8 * d)), 0)
def vnear(c: Nat, X: Real, Y: Real, Z: Real, d: Real) -> Nat:
    return 0 if vr(c) ** 2 < vgap(vx(c), X, d) ** 2 + vgap(vy(c), Y, d) ** 2 + vgap(vz(c), Z, d) ** 2 else 1
def vblk(w: Nat, X: Real, Y: Real, Z: Real, d: Real) -> Nat:
    @table(vn(w))
    def nr(c: Nat) -> Nat:
        return vnear(c, X, Y, Z, d)
    @table(vn(w))
    def po(c: Nat) -> Nat:
        return 0 if nr(c) == 0 else sum(0 if nr(e) == 0 else 1 for e in range(c)) + 1
    cnt = sum(0 if nr(e) == 0 else 1 for e in range(vn(w)))
    @table(cnt)
    def ix(t: Nat) -> Nat:
        return sum(c if po(c) == t + 1 else 0 for c in range(vn(w)))
    @table(9, cnt)
    def Ex(i: Nat, t: Nat) -> Real:
        return vw(w, ix(t)) * vnd(vw(w, ix(t)), va(ix(t)), X + i * d - vx(ix(t)), d)
    @table(9, cnt)
    def Ey(i: Nat, t: Nat) -> Real:
        return vnd(vw(w, ix(t)), va(ix(t)), Y + i * d - vy(ix(t)), d)
    @table(9, cnt)
    def Ez(i: Nat, t: Nat) -> Real:
        return vnd(vw(w, ix(t)), va(ix(t)), Z + i * d - vz(ix(t)), d)
    @table(9, 9, cnt)
    def Exy(i: Nat, j: Nat, t: Nat) -> Real:
        return Ex(i, t) * Ey(j, t)
    far = v0(w) + sum(vf(w, c) if nr(c) == 0 else 0 for c in range(vn(w)))
    return sum(0 if 0 < far + sum(Exy(i, j, t) * Ez(k, t) for t in range(cnt)) else 1 for i in range(9) for j in range(9) for k in range(9))
def vrec(n: Nat, w: Nat, X: Real, Y: Real, Z: Real, d: Real) -> Nat:
    return 1 if n == 0 else 0 if vblk(w, X, Y, Z, d) == 0 else sum(
        vrec(n - 1, w, X + i * (8 * (d / 2)), Y + j * (8 * (d / 2)), Z + k * (8 * (d / 2)), d / 2) for i in range(2) for j in range(2) for k in range(2))
@table(2, 8, 8, 8)
def vtop(w: Nat, i: Nat, j: Nat, k: Nat) -> Nat:
    return vrec(vdep(), w, -32 * vd() + i * (8 * vd()), -32 * vd() + j * (8 * vd()), -32 * vd() + k * (8 * vd()), vd())
assert 0 < vd() and all(vtop(w, i, j, k) == 0 for w in range(2) for i in range(8) for j in range(8) for k in range(8))
assert all(abs(vr(c)) + max(abs(vx(c)), max(abs(vy(c)), abs(vz(c)))) <= 32 * vd() for c in range(vn(0)))
assert all(0 < v0(w) + sum(vf(w, c) for c in range(vn(w))) for w in range(2)) and all(kn(2 * (A + 1) + 2) <= 64 for A in range(4))

def oM() -> Nat: ...
def oZ() -> Nat: ...
def od(i: Nat, k: Nat) -> Real: ...
def oD0(w: Nat, k: Nat, i: Nat) -> Real: ...
@table(8, oZ(), oM())
def oD(w: Nat, k: Nat, i: Nat) -> Real:
    return oD0(w, k, i) * od(i, 4)
def oT(k: Nat, l: Nat) -> Real: ...
def oX(k: Nat, c: Nat) -> Real: ...
def oe0() -> Real: ...
def oe2() -> Real: ...
def oe3() -> Real: ...
def olam() -> Real: ...
@table(oM())
def oa(i: Nat) -> Real:
    return l_a(i) if i < l_K() else exp(od(i, 0))
@table(oM())
def ox(i: Nat) -> Real:
    return l_x(i) if i < l_K() else od(i, 1)
@table(oM())
def oy(i: Nat) -> Real:
    return l_y(i) if i < l_K() else od(i, 2)
@table(oM())
def oz(i: Nat) -> Real:
    return l_z(i) if i < l_K() else od(i, 3)
ocs = sum(kc(2 * (A + 1) + 2, 0) for A in range(4))
def orr(i: Nat, j: Nat) -> Real:
    return ds(ox(i), oy(i), oz(i), ox(j), oy(j), oz(j))
def okm(k: Nat, A: Nat, i: Nat, j: Nat) -> Real:
    return kmat(k, A, oa(i), ox(i), oy(i), oz(i), oa(j), ox(j), oy(j), oz(j))
@table(oM(), oM())
def oS(i: Nat, j: Nat) -> Real:
    return gov(oa(i), oa(j), orr(i, j))
@table(6, oM(), oM())
def oQ0(k: Nat, i: Nat, j: Nat) -> Real:
    return qmat(12 + k, oa(i), oa(j), orr(i, j)) if j <= i and k != 4 else 0
def oQ(k: Nat, i: Nat, j: Nat) -> Real:
    return oQ0(k, max(i, j), min(i, j))
@table(oM(), oM())
def oY0(i: Nat, j: Nat) -> Real:
    return sum(okm(2 * (A + 1) + 2, A, i, j) for A in range(4)) if j <= i else 0
@table(4, oM(), oM())
def oV0(A: Nat, i: Nat, j: Nat) -> Real:
    return okm(2 * (A + 1) + 3, A, i, j) if j <= i else 0
@table(oZ(), oM())
def oFu(k: Nat, i: Nat) -> Real:
    return oD(0, k, i)
@table(oZ(), oM())
def oFp(k: Nat, i: Nat) -> Real:
    return (l_C(k, i) if i < l_K() else 0) if k < l_n() else oD(1, k, i)
@table(oZ(), oM())
def oFv(k: Nat, i: Nat) -> Real:
    return (wU(k, i) if i < l_K() else 0) if k < l_n() else 0
@table(oZ(), oM())
def oFr(k: Nat, i: Nat) -> Real:
    return oD(2, k, i)
@table(oZ(), oM())
def oFo(k: Nat, i: Nat) -> Real:
    return oD(3, k, i)
@table(oZ(), oM())
def oFd(k: Nat, i: Nat) -> Real:
    return oFu(k, i) - oFv(k, i)
@table(oZ(), oM())
def oFs(k: Nat, i: Nat) -> Real:
    return sum(oD(4 + A, k, i) for A in range(4))
@table(oZ(), oM())
def oFt(k: Nat, i: Nat) -> Real:
    return sum(oT(k, l) * oFp(l, i) for l in range(oZ()))
@table(oZ(), oM())
def oFq(k: Nat, i: Nat) -> Real:
    return oFt(k, i) - oFr(k, i) - ocs * oFu(k, i) + oFs(k, i) - oFo(k, i)
@table(oZ(), oM())
def oXSu(l: Nat, i: Nat) -> Real:
    return sum(oFu(l, j) * oS(i, j) for j in range(oM()))
@table(oZ(), oZ())
def oPSpu(k: Nat, l: Nat) -> Real:
    return sum(oFp(k, i) * oXSu(l, i) for i in range(oM()))
@table(oZ(), oZ())
def oPSsu(k: Nat, l: Nat) -> Real:
    return sum(oFs(k, i) * oXSu(l, i) for i in range(oM()))
@table(oZ(), oZ())
def oPSuu(k: Nat, l: Nat) -> Real:
    return sum(oFu(k, i) * oXSu(l, i) for i in range(oM()))
@table(oZ(), oM())
def oXSv(l: Nat, i: Nat) -> Real:
    return sum(oFv(l, j) * oS(i, j) for j in range(oM()))
@table(oZ(), oZ())
def oPSrv(k: Nat, l: Nat) -> Real:
    return sum(oFr(k, i) * oXSv(l, i) for i in range(oM()))
@table(oZ(), oM())
def oXSd(l: Nat, i: Nat) -> Real:
    return sum(oFd(l, j) * oS(i, j) for j in range(oM()))
@table(oZ(), oZ())
def oPSqd(k: Nat, l: Nat) -> Real:
    return sum(oFq(k, i) * oXSd(l, i) for i in range(oM()))
@table(oZ(), oM())
def oXSo(l: Nat, i: Nat) -> Real:
    return sum(oFo(l, j) * oS(i, j) for j in range(oM()))
@table(oZ(), oZ())
def oPSoo(k: Nat, l: Nat) -> Real:
    return sum(oFo(k, i) * oXSo(l, i) for i in range(oM()))
@table(oZ(), oM())
def oXAv(l: Nat, i: Nat) -> Real:
    return sum(oFv(l, j) * oQ(0, i, j) for j in range(oM()))
@table(oZ(), oZ())
def oPAvv(k: Nat, l: Nat) -> Real:
    return sum(oFv(k, i) * oXAv(l, i) for i in range(oM()))
@table(oZ(), oZ())
def oPAuv(k: Nat, l: Nat) -> Real:
    return sum(oFu(k, i) * oXAv(l, i) for i in range(oM()))
@table(oZ(), oM())
def oXGr(l: Nat, i: Nat) -> Real:
    return sum(oFr(l, j) * oQ(1, i, j) for j in range(oM()))
@table(oZ(), oZ())
def oPGrr(k: Nat, l: Nat) -> Real:
    return sum(oFr(k, i) * oXGr(l, i) for i in range(oM()))
@table(oZ(), oM())
def oXDd(l: Nat, i: Nat) -> Real:
    return sum(oFd(l, j) * oQ(2, i, j) for j in range(oM()))
@table(oZ(), oZ())
def oPDdd(k: Nat, l: Nat) -> Real:
    return sum(oFd(k, i) * oXDd(l, i) for i in range(oM()))
@table(oZ(), oM())
def oXHq(l: Nat, i: Nat) -> Real:
    return sum(oFq(l, j) * oQ(3, i, j) for j in range(oM()))
@table(oZ(), oZ())
def oPHqq(k: Nat, l: Nat) -> Real:
    return sum(oFq(k, i) * oXHq(l, i) for i in range(oM()))
@table(oZ(), oM())
def oXYu(l: Nat, i: Nat) -> Real:
    return sum(oFu(l, j) * oY0(max(i, j), min(i, j)) for j in range(oM()))
@table(oZ(), oZ())
def oPYuu(k: Nat, l: Nat) -> Real:
    return sum(oFu(k, i) * oXYu(l, i) for i in range(oM()))
@table(oZ(), oM())
def oXJp(l: Nat, i: Nat) -> Real:
    return sum(oFp(l, j) * oQ(5, i, j) for j in range(oM()))
@table(oZ(), oZ())
def oPJpp(k: Nat, l: Nat) -> Real:
    return sum(oFp(k, i) * oXJp(l, i) for i in range(oM()))
@table(4, oZ(), oM())
def oXV(A: Nat, l: Nat, i: Nat) -> Real:
    return sum(oD(4 + A, l, j) * oV0(A, max(i, j), min(i, j)) for j in range(oM()))
@table(4, oZ(), oZ())
def oPV(A: Nat, k: Nat, l: Nat) -> Real:
    return sum(oD(4 + A, k, i) * oXV(A, l, i) for i in range(oM()))
hN = gC() * l_K()
@table(hN)
def ha(e: Nat) -> Real:
    return gt(e // l_K()) + l_a(e % l_K())
@table(hN)
def hx(e: Nat) -> Real:
    return md(gt(e // l_K()), gx(e // l_K()), l_a(e % l_K()), l_x(e % l_K()))
@table(hN)
def hy(e: Nat) -> Real:
    return md(gt(e // l_K()), gy(e // l_K()), l_a(e % l_K()), l_y(e % l_K()))
@table(hN)
def hz(e: Nat) -> Real:
    return md(gt(e // l_K()), gz(e // l_K()), l_a(e % l_K()), l_z(e % l_K()))
def hF0(p: Nat, a: Nat, b: Nat) -> Real:
    return -(sum(usg(p, q) * gCd(a, tri(p, q)) * l_C(q, b) for q in range(l_n())) * exp(-(gt(a) * l_a(b) / (gt(a) + l_a(b))) * ds(gx(a), gy(a), gz(a), l_x(b), l_y(b), l_z(b))))
@table(l_n(), hN)
def hF(p: Nat, e: Nat) -> Real:
    return hF0(p, e // l_K(), e % l_K())
@table(hN, hN)
def hS(e: Nat, f: Nat) -> Real:
    return gov(ha(e), ha(f), ds(hx(e), hy(e), hz(e), hx(f), hy(f), hz(f)))
@table(oM(), hN)
def hO(i: Nat, f: Nat) -> Real:
    return gov(oa(i), ha(f), ds(ox(i), oy(i), oz(i), hx(f), hy(f), hz(f)))
@table(l_n(), hN)
def hXS(l: Nat, e: Nat) -> Real:
    return sum(hF(l, f) * hS(e, f) for f in range(hN))
@table(l_n(), oM())
def hXO(l: Nat, i: Nat) -> Real:
    return sum(hF(l, f) * hO(i, f) for f in range(hN))
def hPh(k: Nat, l: Nat) -> Real:
    return sum(hF(k, e) * hXS(l, e) for e in range(hN))
def hPu(k: Nat, l: Nat) -> Real:
    return sum(oFu(k, i) * hXO(l, i) for i in range(oM()))
def hPo(k: Nat, l: Nat) -> Real:
    return sum(oFo(k, i) * hXO(l, i) for i in range(oM()))
@table(oZ(), oZ())
def oYy(m: Nat, k: Nat) -> Real:
    return dl(m, k) - oPSpu(m, k)
@table(oZ(), oZ())
def oFin(k: Nat, l: Nat) -> Real:
    return (2 * oPAuv(k, l) - oPAvv(k, l) + oPDdd(k, l) + ocs * oPSuu(k, l) - oPYuu(k, l) + (hPu(k, l) if k < oZ() and l < l_n() else 0)
        + 1 / oe3() * (2 * oPSrv(k, l) - oPGrr(k, l) - oPAvv(k, l)) + 1 / oe2() * (2 * oPSqd(k, l) - oPHqq(k, l) - oPDdd(k, l))
        - 1 / oeps() * (oPYuu(k, l) - 2 * oPSsu(k, l) + sum(oPV(A, k, l) for A in range(4)))
        - 1 / oe0() * (1 / 4 * (hPh(k, l) if k < l_n() and l < l_n() else 0) - (hPo(k, l) if k < oZ() and l < l_n() else 0) + oPSoo(k, l))
        + sum((2 * oT(k, m) - olam() * oYy(m, k)) * oYy(m, l) for m in range(oZ())) - (mh(k, l) if k < l_n() and l < l_n() else 0))
assert 0 < oe0() and 0 < oe2() and 0 < oe3() and 0 < oeps() and 0 < olam() and l_K() <= oM() and l_n() <= oZ()
assert all(ka(4 + k) == 0 and kd(4 + k) == 0 for k in range(14))
assert (kn(16) == kn(14) and all(kc(16, j + 1) == (1 - oe2()) * kc(14, j + 1) and kt(16, j + 1) == kt(14, j + 1) for j in range(kn(14) - 1))
    and 2 * abs(kb(16)) <= (1 - oe2() - oe3()) * (2 * abs(kb(12))) - v0(1) and kc(16, 0) <= (1 - oe2() - oe3()) * kc(12, 0) + ocs - oe0() - v0(0)
    and kn(12) == 1 and kb(14) == kb(12) and kc(14, 0) == kc(12, 0))
assert psd(oZ(), lambda k, l: oFin(k, l))
@table(cN(), cN())
def cG(c: Nat, e: Nat) -> Real:
    return qmat(17, ca(c), ca(e), ds(cx(c), cy(c), cz(c), cx(e), cy(e), cz(e))) if e <= c else 0
@table(cN(), oM())
def cO(c: Nat, i: Nat) -> Real:
    return qmat(17, oa(i), ca(c), ds(ox(i), oy(i), oz(i), cx(c), cy(c), cz(c)))
@table(cN(), oZ())
def cZ(c: Nat, k: Nat) -> Real:
    return 2 * sum(oFp(k, i) * cO(c, i) for i in range(oM())) - sum(oPJpp(k, l) * oX(l, c) for l in range(oZ())) - oX(k, c) / olam()
@table(cN(), oZ())
def cX(c: Nat, k: Nat) -> Real:
    return oX(k, c)
assert psd(cN(), lambda c, e: (1 / (exp(clw(c)) * p3(ca(c) / pi)) if c == e else 0) - cG(max(c, e), min(c, e)) + sum(cX(c, k) * cZ(e, k) for k in range(oZ())))

assert 0 < gJ() and all(kn(2 * (A + 1) + 2) == 1 + gJ() + kn(18 + A) and kt(2 * (A + 1) + 2, 0) == 0 and ka(18 + A) == -nq(A)
    and all(kc(2 * (A + 1) + 2, 1 + gJ() + j) == kc(18 + A, j) and kt(2 * (A + 1) + 2, 1 + gJ() + j) == kt(18 + A, j) for j in range(kn(18 + A))) for A in range(4))
assert 2 * abs(kb(12)) + 8 * sum(kd(18 + A) for A in range(4)) <= 1
lE = show(enn - 136 * kc(2, 0) - 17 / 2 * gself - gE / 2 - 17 * kc(12, 0) - mC - 136 * abs(mdx()))

assert -79.789 <= lE and uE < -78.08994
```

The certificate's arrays, by value or by size: utd: 5050 × 153; upar: 50; u_K = 100; u_n = 50; u_nc = 34; u_cl: 100; u_lo: 50; u_le: 34; u_x: 100; u_y: 100; u_z: 100; u_C0: 50 × 100; l_K = 130; l_n = 80; l_nc = 38; l_cl: 130; l_lo: 80; l_le: 38; l_x: 130; l_y: 130; l_z: 130; l_C0: 80 × 130; tra: 20100; trb: 20100; kn = [19, 42, 6, 15, 48, 46, 48, 46, 48, 46, 48, 46, 1, 34, 91, 39, 91, 38, 37, 37, 37, 37]; kc: 22 × 100; kt0: 22 × 100; ka = [-1.0, 1.0, 1.0, 0.0, 0.0, 0.0, 0.0, 0.0, 0.0, 0.0, 0.0, 0.0, 0.0, 0.0, 0.0, 0.0, 0.0, 0.0, -7.0, -4.0, -3.0, -3.0]; kd: 22; kb: 22; ms: 77829; msn = 77827; cN = 1678; cla: 1678; clw: 1678; cx: 1678; cy: 1678; cz: 1678; v0 = [0.11995790009584414, 0.435]; oeps = 0.17; vd = 1.003; vdep = 32; vr: 1934; gC = 22; gJ = 10; gm: 62; gd: 22 × 4; gCd: 22 × 3240; wS = 10; wJ = 3; wE = 92; wR = 16; wd: 10 × 3; wt0: 10 × 3; wL: 10; ws: 92; wp: 92 × 4; wU: 80 × 130; wA: 16 × 92; wY: 16 × 3240; oM = 801; oZ = 231; od: 801 × 5; oD0: 8 × 231 × 801; oT: 231 × 231; oX: 231 × 1678; oe0 = 0.003; oe2 = 0.0625; oe3 = 0.03; olam = 300.0; mdx = 0.000276378066580176; mI: 6400; mpos: 6400; mpr: 6400; mbk: 6400; moff = [0, 1784, 3240, 4944, 6400]; msz = [1784, 1456, 1704, 1456]; mal: 6400; msc: 6400; mu = [5.5920088642963006e-08, 8.874956521243673e-09, 7.675639551055293e-08]; ….

The calls to `show` printed:

```text
[-78.08994254004261004197912 +/- 1.03e-22]
[5.386700387444457634499652e-9 +/- 6.21e-23]
[1.356168631698381034519620e-10 +/- 4.41e-35]
[-79.50643487770711126075235 +/- 3.30e-24]
```

## Proof

Comments that start with `-->` or `/->` are Lean's own output: what is new in the first goal and its hypotheses before the next tactic, apart from very long entries. In them, … is a subterm that hasn't changed since that goal or hypothesis was last shown.

```lean
-- Left out here: 1129 repetitive declarations (Config, unit, unitOf, …, mid).
section
noncomputable section
namespace W
open QM Finset Numerics Real
theorem pt_ds (x y z u v w) : ‖pt x y z - pt u v w‖ ^ 2 = ds x y z u v w := by
  simp [EuclideanSpace.real_norm_sq_eq, Fin.sum_univ_three, pt, ds]
theorem pt_mid (a b x y z u v w) :
    mid a (pt x y z) b (pt u v w) = pt (md a x b u) (md a y b v) (md a z b w) := by
  ext k; /-> k : Fin 3  ⊢ (mid a (pt x y z) b (pt u v w)).ofLp k = (pt (md a x b u) (md a y b v) (md a z b w)).ofLp k -/ fin_cases k <;> simp [mid, pt, md] <;> ring
variable {a b t : ℝ}
theorem gs_comm (a A x) : gs a A x = gs a x A := by simp [gs, norm_sub_rev]
theorem gs_pos (a A x) : 0 < gs a A x := exp_pos _
theorem trial_gs (h : 0 < a) (A) : Trial (gs a A) := by unfold gs; fun_prop (disch := positivity)
@[fun_prop] theorem smooth_gs (a A) : ContDiff ℝ (⊤ : ℕ∞) (gs a A) := by unfold gs; fun_prop
theorem gs_le (h : 0 ≤ a) (A x) : |gs a A x| ≤ 1 := by
  rw [gs, abs_exp, exp_le_one_iff]; nlinarith [sq_nonneg ‖x - A‖]
theorem slow_gs (h : 0 ≤ a) (A) : Slow (gs a A) :=
  .of_bounded (smooth_gs a A).continuous.measurable 1 (gs_le h A)
theorem gs_mul (h : 0 < a + b) (A B x) : gs a A x * gs b B x =
    exp (-(a * b / (a + b)) * ‖A - B‖ ^ 2) * gs (a + b) (mid a A b B) x := …  -- left out, as it's much like another proof
theorem p3_eq (h : 0 ≤ a) : p3 a = √a ^ 3 := by rw [p3, pow_succ, sq_sqrt h]
theorem p3_mul (h : 0 ≤ a) (b) : p3 a * p3 b = p3 (a * b) := by simp only [p3, sqrt_mul h]; ring
theorem p3_pos (h : 0 < a) : 0 < p3 a := by unfold p3; positivity
theorem int_gs (h : 0 < a) (A) : ∫ x, gs a A x = p3 (π / a) := by
  unfold gs
  rw [integral_sub_right_eq_self fun z : Space => exp (-a * ‖z‖ ^ 2),
    GaussianFourier.integral_rexp_neg_mul_sq_norm h, rpow_div_two_eq_sqrt _ (by positivity),
    p3_eq (by positivity)]
  simp
theorem int_gs2 (h : 0 < a + b) (A B) : ∫ x, gs a A x * gs b B x = gov a b (‖A - B‖ ^ 2) := by
  simp only [gs_mul h, integral_const_mul, int_gs h, gov]; /-> ⊢ rexp (-(a * b / (a + b)) * ‖A - B‖ ^ 2) * p3 (π / (a + b)) = p3 (π / (a + b)) * rexp (-(a * b / (a + b)) * ‖A - B‖ ^ 2) -/ ring
theorem gov_gs (a b) (A x : Space) : gov a b (‖x - A‖ ^ 2) = p3 (π / (a + b)) * gs (a * b / (a + b)) A x := rfl
theorem int_gs3 (ha : 0 < a) (hb : 0 < b) (ht : 0 ≤ t) (A B) :
    ∫ y, gs a A y * gov t b (‖y - B‖ ^ 2) =
      p3 (π * π / (a * b + t * (a + b))) * exp (-(a * b * t / (a * b + t * (a + b))) * ‖A - B‖ ^ 2) := by
  simp only [gov_gs, mul_left_comm (gs a A _), integral_const_mul]
  --> ⊢ p3 (π / (t + b)) * ∫ (a_1 : Space), gs a A a_1 * gs (t * b / (t + b)) B a_1 = …
  rw [int_gs2 (by positivity), gov, ← mul_assoc, p3_mul (by positivity)]
  --> ⊢ p3 (π / (t + b) * (π / (a + t * b / (t + b)))) * rexp (-(a * (t * b / (t + b)) / (a + t * b / (t + b))) * ‖A - B‖ ^ 2) = …
  congr 2 <;> field_simp <;> ring
theorem pd_gs (a A k x) : pd (unit k) (gs a A) x = -2 * a * (x k - A k) * gs a A x := by
  unfold gs
  rw [pd_exp (by fun_prop), pd_const_mul, pd_norm_sq]; ring

def ip (f g : Space → ℝ) : ℝ := ∫ x, f x * g x
def ipv (v f g : Space → ℝ) : ℝ := ∫ x, v x * (f x * g x)
def kn2 (f g : Space → ℝ) : ℝ := ∑ k, (∫ x, pd (unit k) f x * pd (unit k) g x) / 2
theorem form_split {v f g} (hv : Weight v) (hf : Trial f) (hg : Trial g) :
    form₁ v f g = kn2 f g + ipv v f g := form₁_eq hv hf hg
theorem ip_comm (f g) : ip f g = ip g f := by simp [ip, mul_comm]
theorem gs_moment (h : 0 < a) (A : Space) (k) (u v : ℝ) :
    ∫ x : Space, (x k - u) * (x k - v) * gs a A x = (1 / (2 * a) + (A k - u) * (A k - v)) * p3 (π / a) := by
  have T := trial_gs h A
  --> T : Trial (gs a A)
  have e := by_parts (f := fun x : Space => x k + (A k - u - v)) (by fun_prop) T (unit k)
  --> e : ∫ (x : Space), (x.ofLp k + (A.ofLp k - u - v)) * pd (unit k) (gs a A) x = -∫ (x : Space), pd (unit k) (fun x => x.ofLp k + (A.ofLp k - u - v)) x * gs a A x
  simp (disch := fun_prop) only [pd_add, pd_const, pd_coord, if_true, add_zero, one_mul] at e
  --> e : ∫ (x : Space), (x.ofLp k + (A.ofLp k - u - v)) * pd (unit k) (gs a A) x = -∫ (x : Space), gs a A x
  have : ∀ x : Space, (x k - u) * (x k - v) * gs a A x =
      -(1 / (2 * a)) * ((x k + (A k - u - v)) * pd (unit k) (gs a A) x) + (A k - u) * (A k - v) * gs a A x := by
    intro x; rw [pd_gs]; field_simp; /-> x : Space  ⊢ … = gs a A x * ((x.ofLp k + (A.ofLp k - u - v)) * (x.ofLp k - A.ofLp k) + (A.ofLp k - u) * (A.ofLp k - v)) -/ ring
  simp only [this]
  --> ⊢ ∫ (x : Space), -(1 / (2 * a)) * ((x.ofLp k + (A.ofLp k - u - v)) * pd (unit k) (gs a A) x) + (A.ofLp k - u) * (A.ofLp k - v) * gs a A x = …
  rw [integral_add (by fun_prop) (by fun_prop), integral_const_mul, integral_const_mul, e, int_gs h]; /-> ⊢ -(1 / (2 * a)) * -p3 (π / a) + (A.ofLp k - u) * (A.ofLp k - v) * p3 (π / a) = … -/ ring
theorem kn2_gs (ha : 0 < a) (hb : 0 < b) (A B) : kn2 (gs a A) (gs b B) = gkin a b (‖A - B‖ ^ 2) := by
  have h := add_pos ha hb
  --> h : 0 < a + b
  have : ∀ k x, pd (unit k) (gs a A) x * pd (unit k) (gs b B) x =
      4 * a * b * exp (-(a * b / (a + b)) * ‖A - B‖ ^ 2) * ((x k - A k) * (x k - B k) * gs (a + b) (mid a A b B) x) := by
    intro k x; rw [pd_gs, pd_gs]
    --> k : Fin 3;  x : Space
    --> ⊢ -2 * a * (x.ofLp k - A.ofLp k) * gs a A x * (-2 * b * (x.ofLp k - B.ofLp k) * gs b B x) = …
    linear_combination (4 * a * b * (x k - A k) * (x k - B k)) * gs_mul h A B x
  simp only [kn2, this, integral_const_mul, gs_moment h, gkin, gov]
  --> ⊢ ∑ x, 4 * a * b * rexp (-(a * b / (a + b)) * ‖A - B‖ ^ 2) * ((1 / (2 * (a + b)) + ((mid a A b B).ofLp x - A.ofLp x) * ((mid a A b B).ofLp x - B.ofLp x)) * p3 (π / (a + b))) / 2 = a * b / (a + b) * (3 - 2 * (a * b / (a + b)) * ‖A - B‖ ^ 2) * (p3 (π / (a + b)) * rexp (-(a * b / (a + b)) * ‖A - B‖ ^ 2))
  generalize exp _ = e
  --> e : ℝ  ⊢ ∑ x, 4 * a * b * e * … / 2 = … * (p3 (π / (a + b)) * e)
  simp only [mid, EuclideanSpace.real_norm_sq_eq, Fin.sum_univ_three, PiLp.sub_apply, PiLp.add_apply,
      PiLp.smul_apply, smul_eq_mul]
  field_simp; ring

def lc {X : Type} (n : ℕ) (c : ℕ → ℝ) (f : ℕ → X → ℝ) (x : X) : ℝ := ∑ i ∈ range n, c i * f i x
section
variable {n m : ℕ} {c d : ℕ → ℝ} {f g : ℕ → Space → ℝ} {u v : Space → ℝ}
theorem trial_lc (h : ∀ i, Trial (f i)) : Trial (lc n c f) := by unfold lc; fun_prop
theorem ip_lc (h : ∀ i, Trial (f i)) (hu : Trial u) : ip (lc n c f) u = ∑ i ∈ range n, c i * ip (f i) u :=
  Calculus.integral_sum_mul _ _ fun i _ => by fun_prop
theorem ip_lc' (h : ∀ i, Trial (f i)) (hu : Trial u) : ip u (lc n c f) = ∑ i ∈ range n, c i * ip u (f i) := by
  simp only [ip_comm u, ip_lc h hu]
theorem ipv_comm (v f g) : ipv v f g = ipv v g f := by simp only [ipv, mul_comm (f _)]
theorem ipv_lc (hv : Weight v) (h : ∀ i, Trial (f i)) (hu : Trial u) :
    ipv v (lc n c f) u = ∑ i ∈ range n, c i * ipv v (f i) u := by
  simp only [ipv, mul_left_comm (v _)]
  --> ⊢ ∫ (x : Space), lc n c f x * (v x * u x) = ∑ x ∈ range n, c x * ∫ (x_1 : Space), f x x_1 * (v x_1 * u x_1)
  exact Calculus.integral_sum_mul _ _ fun i _ => by fun_prop
theorem kn2_comm (f g) : kn2 f g = kn2 g f := by simp only [kn2, mul_comm]
theorem kn2_form (hu : Trial u) (hv : Trial v) : kn2 u v = form₁ (fun _ => 0) u v := by
  rw [form_split (.const 0) hu hv]; /-> ⊢ kn2 u v = kn2 u v + ipv (fun x => 0) u v -/ simp [ipv]
theorem kn2_lc (h : ∀ i, Trial (f i)) (hu : Trial u) : kn2 (lc n c f) u = ∑ i ∈ range n, c i * kn2 (f i) u := by
  simp only [kn2_form (trial_lc h) hu, kn2_form (h _) hu]
  --> ⊢ form₁ (fun x => 0) (lc n c f) u = ∑ x ∈ range n, c x * form₁ (fun x => 0) (f x) u
  exact form₁_sum (.const 0) _ _ (fun i _ => h i) hu
structure Bil (B : (Space → ℝ) → (Space → ℝ) → ℝ) : Prop where
  comm : ∀ f g, B f g = B g f
  left : ∀ {n c f u}, (∀ i, Trial (f i)) → Trial u → B (lc n c f) u = ∑ i ∈ range n, c i * B (f i) u
theorem Bil.right {B} (b : Bil B) (h : ∀ i, Trial (f i)) (hu : Trial u) :
    B u (lc n c f) = ∑ i ∈ range n, c i * B u (f i) := by simp only [b.comm u, b.left h hu]
theorem Bil.both {B} (b : Bil B) (h : ∀ i, Trial (f i)) (hg : ∀ i, Trial (g i)) :
    B (lc n c f) (lc m d g) = ∑ i ∈ range n, c i * ∑ j ∈ range m, d j * B (f i) (g j) := by
  rw [b.left h (trial_lc hg)]; /-> ⊢ ∑ i ∈ range n, c i * B (f i) (lc m d g) = ∑ i ∈ range n, c i * ∑ j ∈ range m, d j * B (f i) (g j) -/ simp only [b.right hg (h _)]
theorem bil_ip : Bil ip := ⟨ip_comm, ip_lc⟩
theorem bil_kn2 : Bil kn2 := ⟨kn2_comm, kn2_lc⟩
theorem bil_ipv (hv : Weight v) : Bil (ipv v) := ⟨ipv_comm v, ipv_lc hv⟩
theorem bil_form (hv : Weight v) : Bil (form₁ v) :=
  ⟨fun _ _ => form₁_comm, fun h hu => form₁_sum hv _ _ (fun i _ => h i) hu⟩
end

macro "sc" : tactic => `(tactic| refine Finset.sum_congr rfl fun _ _ => ?_)
theorem tri_comm (a b) : tri a b = tri b a := by simp [tri, max_comm, min_comm]
theorem tri_dec (F : Base.Facts) {a b : ℕ} (ha : a < 200) (hb : b ≤ a) : tra (tri a b) = a ∧ trb (tri a b) = b :=
  F.1 a ha b (by omega)
theorem tri_sym (F : Base.Facts) {a b : ℕ} (ha : a < 200) (hb : b < 200) (f : ℕ → ℕ → ℝ) (h : f b a = f a b) :
    f (tra (tri a b)) (trb (tri a b)) = f a b := by
  rcases le_total b a with l | l
  --> l : b ≤ a
  · simp only [tri_dec F ha l]
  --> l : a ≤ b
  · rw [tri_comm]; /-> ⊢ f (tra (tri b a)) (trb (tri b a)) = f a b -/ simp only [tri_dec F hb l, h]
theorem sum_strict (n : ℕ) (f : ℕ → ℕ → ℝ) : ∑ a ∈ range n, ∑ b ∈ range n, f a b =
    ∑ a ∈ range n, (∑ b ∈ range a, (f a b + f b a) + f a a) := by
  induction n with
  | zero => simp
  | succ n ih => rw [sum_range_succ _ n, sum_range_succ (fun a => _ + f a a), ← ih]
                 simp only [sum_range_succ, sum_add_distrib]; ring
theorem sum_half (n : ℕ) (f : ℕ → ℕ → ℝ) : ∑ a ∈ range n, ∑ b ∈ range n, f a b =
    ∑ a ∈ range n, ∑ b ∈ range (a + 1), hw a b * (f a b + f b a) := by
  rw [sum_strict]; sc; rw [sum_range_succ]; congr 1
  · exact sum_congr rfl fun b hb => by simp [hw, (mem_range.1 hb).ne']
  · simp [hw]; ring

def nuc (A : ℕ) : Space := pt (nx A) (ny A) (nz A)
def Sys : Particles 17 := screened (fun r => Real.exp (-0.13 * r) / r) 17 9 nuclei
def yu (x : Space) : ℝ := yk (‖x‖ ^ 2)
theorem yu_eq (x : Space) : Real.exp (-0.13 * ‖x‖) / ‖x‖ = yu x := by simp [yu, yk]
theorem sys_pot (x) : Sys.potential x =
    enn + ∑ i, (∑ j ∈ Iio i, yu (x i - x j) - ∑ A ∈ range 4, nq A * yu (x i - nuc A)) := by
  have : nuclei = [(nq 0, nuc 0), (nq 1, nuc 1), (nq 2, nuc 2), (nq 3, nuc 3)] := rfl
  simp only [Sys, screened, this, screenedRepulsion, List.map, List.sum_cons, List.sum_nil, yu_eq]
  --> ⊢ nq 0 * nq 1 * yu (nuc 0 - nuc 1) + (nq 0 * nq 2 * yu (nuc 0 - nuc 2) + (nq 0 * nq 3 * yu (nuc 0 - nuc 3) + 0)) + (nq 1 * nq 2 * yu (nuc 1 - nuc 2) + (nq 1 * nq 3 * yu (nuc 1 - nuc 3) + 0) + (nq 2 * nq 3 * yu (nuc 2 - nuc 3) + 0 + (0 + 0))) + ∑ x_1, (∑ x_2 < x_1, yu (x x_1 - x x_2) - (nq 0 * yu (x x_1 - nuc 0) + (nq 1 * yu (x x_1 - nuc 1) + (nq 2 * yu (x x_1 - nuc 2) + (nq 3 * yu (x x_1 - nuc 3) + 0))))) = …
  congr 1
  --> ⊢ nq 0 * nq 1 * yu (nuc 0 - nuc 1) + (nq 0 * nq 2 * yu (nuc 0 - nuc 2) + (nq 0 * nq 3 * yu (nuc 0 - nuc 3) + 0)) + (nq 1 * nq 2 * yu (nuc 1 - nuc 2) + (nq 1 * nq 3 * yu (nuc 1 - nuc 3) + 0) + (nq 2 * nq 3 * yu (nuc 2 - nuc 3) + 0 + (0 + 0))) = enn
  · simp only [enn, yu, nuc, pt_ds, sum_range_succ, sum_range_zero]; ring
theorem yu_le (x) : |yu x| ≤ |1 / ‖x‖| := by
  rw [← yu_eq, abs_div, abs_div, abs_exp, abs_one]; gcongr
  --> ⊢ rexp (-0.13 * ‖x‖) ≤ 1
  rw [exp_le_one_iff]; /-> ⊢ -0.13 * ‖x‖ ≤ 0 -/ nlinarith [norm_nonneg x]
@[fun_prop] theorem yu_meas : Measurable yu := by unfold yu yk; /-> ⊢ Measurable fun x => rexp (-0.13 * √(‖x‖ ^ 2)) / √(‖x‖ ^ 2) -/ fun_prop
theorem mild_ee {N} (i j : Fin N) : Mild fun x : Config N => yu (x i - x j) :=
  Mild.mono (W := fun x => 1 / ‖x i - x j‖) (by fun_prop) (Measurable.aestronglyMeasurable (by fun_prop)) fun _ => yu_le _
theorem mild_en {N} (i : Fin N) (R) : Mild fun x : Config N => yu (x i - R) :=
  Mild.mono (W := fun x => 1 / ‖x i - R‖) (by fun_prop) (Measurable.aestronglyMeasurable (by fun_prop)) fun _ => yu_le _
theorem sys_reg : Regular Sys := by
  refine Mild.regular ?_ (fun _ => one_pos) (sector_pauli 9)
  rw [funext sys_pot]
  exact (Mild.const _).add (.sum _ fun i => .sub (.sum _ fun j => mild_ee i j) (.sum _ fun A => (mild_en i _).const_mul _))
theorem usg_swap (a b) : usg a b = -usg b a := by unfold usg; /-> ⊢ (if b < a then 1 else if a < b then -1 else 0) = -if a < b then 1 else if b < a then -1 else 0 -/ split_ifs <;> first | omega | simp
theorem nq_pos (A) : 0 < nq A := by unfold nq; split_ifs <;> norm_num
end W
end
end

-- Module Ker
def Ker.Facts : Prop :=
  (((0 : ℕ) < (Numerics.«msn»)) ∧ (∀ «i» : ℕ, «i» < ((Numerics.«msn») + (1 : ℕ)) → (((0 : ℝ) < (Numerics.«ms» «i»)) ∧ ((Numerics.«ms» «i») < (Numerics.«ms» («i» + (1 : ℕ))))))) ∧
  (∀ «k» : ℕ, «k» < (22 : ℕ) → ((((max ((-(1 : ℝ)) * (Numerics.«ka» «k»)) (0 : ℝ)) * (Real.sqrt … (the rest restates the numerics in Lean)
section
noncomputable section
namespace W
open QM Finset Numerics Real

def kg (k : ℕ) (s : ℝ) : ℝ := ∑ j ∈ range (kn k), kc k j * exp (-kt k j * s)
def kf (k : ℕ) (s : ℝ) : ℝ := ka k * yk s + kd k / s + kg k s + |kb k| * s
theorem kt_nn (k j) : 0 ≤ kt k j := abs_nonneg _
theorem kf_eq (k s) : kf k s = kpp k 1 s + kd k / s + |kb k| * s - kpp k (-1) s := by
  have h (a : ℝ) : max (1 * a) 0 = a + max (-1 * a) 0 := by grind
  simp only [kf, kpp, kpg, kg, h, add_mul, sum_add_distrib]; /-> ⊢ ka k * yk s + kd k / s + ∑ j ∈ range (kn k), kc k j * rexp (-kt k j * s) + |kb k| * s = ka k * yk s + max (-1 * ka k) 0 * yk s + (∑ j ∈ range (kn k), kc k j * rexp (-kt k j * s) + ∑ x ∈ range (kn k), max (-1 * kc k x) 0 * rexp (-kt k x * s)) + kd k / s + |kb k| * s - (max (-1 * ka k) 0 * yk s + ∑ x ∈ range (kn k), max (-1 * kc k x) 0 * rexp (-kt k x * s)) -/ ring
theorem cvx_exp {f : ℝ → ℝ} (h : ConvexOn ℝ (Set.Ioi 0) f) : ConvexOn ℝ (Set.Ioi 0) fun s => exp (f s) :=
  ⟨h.1, fun x hx y hy a b ha hb e => (exp_le_exp.2 (h.2 hx hy ha hb e)).trans (convexOn_exp.2 trivial trivial ha hb e)⟩
theorem cvx_yk : ConvexOn ℝ (Set.Ioi 0) yk := by
  have a := ((strictConcaveOn_sqrt.concaveOn.subset Set.Ioi_subset_Ici_self (convex_Ioi 0)).smul (c := (0.13 : ℝ)) (by norm_num)).neg
  --> a : ConvexOn ℝ (Set.Ioi 0) (-fun x => 0.13 • √x)
  have b := (strictConcaveOn_log_Ioi.concaveOn.smul (c := (1 / 2 : ℝ)) (by norm_num)).neg
  --> b : ConvexOn ℝ (Set.Ioi 0) (-fun x => (1 / 2) • log x)
  refine (cvx_exp (a.add b)).congr fun s (hs : 0 < s) => ?_
  --> s : ℝ;  hs : 0 < s
  --> ⊢ (fun s => rexp (((-fun x => 0.13 • √x) + -fun x => (1 / 2) • log x) s)) s = yk s
  simp only [Pi.add_apply, Pi.neg_apply, smul_eq_mul, yk, exp_add]
  --> ⊢ rexp (-(0.13 * √s)) * rexp (-(1 / 2 * log s)) = rexp (-0.13 * √s) / √s
  rw [show 1 / 2 * log s = log √s by rw [log_sqrt hs.le]; ring, exp_neg (log _), exp_log (by positivity), neg_mul]; /-> ⊢ rexp (-(0.13 * √s)) * (√s)⁻¹ = rexp (-(0.13 * √s)) / √s -/ rfl
theorem cvx_kpp (k e) : ConvexOn ℝ (Set.Ioi 0) (kpp k e) := by
  refine ConvexOn.add (cvx_yk.smul (le_max_right _ _)) (g := kpg k e) ?_
  --> ⊢ ConvexOn ℝ (Set.Ioi 0) (kpg k e)
  unfold kpg
  --> ⊢ ConvexOn ℝ (Set.Ioi 0) fun s => ∑ j ∈ range (kn k), max (e * kc k j) 0 * rexp (-kt k j * s)
  induction kn k with
  --> ⊢ ConvexOn ℝ (Set.Ioi 0) fun s => ∑ j ∈ range 0, max (e * kc k j) 0 * rexp (-kt k j * s)
  | zero => simpa using convexOn_const (0 : ℝ) (convex_Ioi (0 : ℝ))
  | succ n ih =>
    --> n : ℕ;  ih : ConvexOn ℝ (Set.Ioi 0) fun s => ∑ j ∈ range n, max (e * kc k j) 0 * rexp (-kt k j * s)
    --> ⊢ ConvexOn ℝ (Set.Ioi 0) fun s => ∑ j ∈ range (n + 1), max (e * kc k j) 0 * rexp (-kt k j * s)
    simp only [sum_range_succ]
    --> ⊢ ConvexOn ℝ (Set.Ioi 0) fun s => ∑ j ∈ range n, … + max (e * kc k n) 0 * rexp (-kt k n * s)
    exact ih.add ((cvx_exp (f := fun s => -kt k n * s) ⟨convex_Ioi 0, fun x _ y _ a b _ _ _ => le_of_eq (by simp only [smul_eq_mul]; ring)⟩).smul (le_max_right _ _))
theorem kpg_anti (k e) {s t : ℝ} (h : s ≤ t) : kpg k e t ≤ kpg k e s :=
  sum_le_sum fun j _ => mul_le_mul_of_nonneg_left (exp_le_exp.2 (by nlinarith [kt_nn k j])) (le_max_right _ _)
theorem kpp_anti (k e) {s t : ℝ} (hs : 0 < s) (h : s ≤ t) : kpp k e t ≤ kpp k e s := by
  refine add_le_add (mul_le_mul_of_nonneg_left ?_ (le_max_right _ _)) (kpg_anti k e h)
  --> ⊢ yk t ≤ yk s
  unfold yk; simp only [neg_mul]; /-> ⊢ rexp (-(0.13 * √t)) / √t ≤ rexp (-(0.13 * √s)) / √s -/ gcongr
theorem kd_nn (F : Ker.Facts) {k} (hk : k < 22) : 0 ≤ kd k :=
  le_trans (mul_nonneg (le_max_right _ _) (sqrt_nonneg _)) (F.2.1 k hk).1
theorem k_cases (F : Ker.Facts) {s : ℝ} (hs : 0 < s) : (∀ k < 22, khd k ≤ kf k s) ∨ (∀ k < 22, ktl k ≤ kf k s) ∨
    ∃ i < msn, ∃ θ, 0 ≤ θ ∧ θ ≤ 1 ∧ ∀ k < 22, (1 - θ) * kl0 k i + θ * kl1 k i ≤ kf k s := by
  by_cases h1 : s ≤ ms 1
  --> h1 : s ≤ ms 1
  · refine .inl fun k hk => ?_
    --> k : ℕ;  hk : k < 22  ⊢ khd k ≤ kf k s
    have a := kpp_anti k 1 hs h1
    --> a : kpp k 1 (ms 1) ≤ kpp k 1 s
    have b := kpg_anti k (-1) hs.le
    --> b : kpg k (-1) s ≤ kpg k (-1) 0
    have c : max (-1 * ka k) 0 * yk s ≤ kd k / s := by
      rw [le_div_iff₀ hs, mul_assoc]
      --> ⊢ max (-1 * ka k) 0 * (yk s * s) ≤ kd k
      refine le_trans (mul_le_mul_of_nonneg_left ?_ (le_max_right _ _)) (F.2.1 k hk).1
      --> ⊢ yk s * s ≤ √(ms 1)
      rw [yk, div_mul_eq_mul_div, mul_div_assoc, div_sqrt]
      --> ⊢ rexp (-0.13 * √s) * √s ≤ √(ms 1)
      exact (mul_le_of_le_one_left (sqrt_nonneg _) (exp_le_one_iff.2 (by nlinarith [sqrt_nonneg s]))).trans (sqrt_le_sqrt h1)
    have d : kpp k (-1) s = max (-1 * ka k) 0 * yk s + kpg k (-1) s := rfl
    rw [kf_eq, khd]; /-> ⊢ kpp k 1 (ms 1) - kpg k (-1) 0 ≤ kpp k 1 s + kd k / s + |kb k| * s - kpp k (-1) s -/ linarith [mul_nonneg (abs_nonneg (kb k)) hs.le]
  --> h1 : ¬s ≤ ms 1
  by_cases h2 : ms (msn + 1) ≤ s
  --> h2 : ms (msn + 1) ≤ s
  · refine .inr (.inl fun k hk => ?_)
    --> k : ℕ;  hk : k < 22  ⊢ ktl k ≤ kf k s
    have p := F.1.2 msn (by omega)
    --> p : 0 < ms msn ∧ ms msn < ms (msn + 1)
    have a := kpp_anti k (-1) (p.1.trans p.2) h2
    --> a : kpp k (-1) s ≤ kpp k (-1) (ms (msn + 1))
    have b := div_nonneg (kd_nn F hk) hs.le
    --> b : 0 ≤ kd k / s
    have c : ∑ j ∈ range (kn k), (if kt k j = 0 then max (kc k j) 0 else 0) ≤ kpp k 1 s := by
      refine le_add_of_nonneg_of_le (by unfold yk; positivity) (sum_le_sum fun j _ => ?_)
      --> j : ℕ;  x✝ : j ∈ range (kn k)
      --> ⊢ (if kt k j = 0 then max (kc k j) 0 else 0) ≤ max (1 * kc k j) 0 * rexp (-kt k j * s)
      split_ifs with h
      --> h : kt k j = 0  ⊢ max (kc k j) 0 ≤ max (1 * kc k j) 0 * rexp (-kt k j * s)
      · simp [h]
      --> h : ¬kt k j = 0  ⊢ 0 ≤ max (1 * kc k j) 0 * rexp (-kt k j * s)
      · positivity
    rw [kf_eq, ktl, kN]; /-> ⊢ (∑ j ∈ range (kn k), if kt k j = 0 then max (kc k j) 0 else 0) - kpp k (-1) (ms (msn + 1)) + |kb k| * ms (msn + 1) ≤ kpp k 1 s + kd k / s + |kb k| * s - kpp k (-1) s -/ linarith [mul_le_mul_of_nonneg_left h2 (abs_nonneg (kb k))]
  --> h2 : ¬ms (msn + 1) ≤ s
  have ex : ∀ n, s ≤ ms (n + 1) → ∃ i < n, ms (i + 1) < s ∧ s ≤ ms (i + 2) := by
    intro n; induction n with
    --> ⊢ s ≤ ms (0 + 1) → ∃ i < 0, ms (i + 1) < s ∧ s ≤ ms (i + 2)
    | zero => exact fun h => absurd h h1
    | succ n ih =>
      --> n : ℕ;  ih : s ≤ ms (n + 1) → ∃ i < n, ms (i + 1) < s ∧ s ≤ ms (i + 2)
      --> ⊢ s ≤ ms (n + 1 + 1) → ∃ i < n + 1, ms (i + 1) < s ∧ s ≤ ms (i + 2)
      intro h
      --> h : s ≤ ms (n + 1 + 1)
      by_cases g : s ≤ ms (n + 1)
      --> g : s ≤ ms (n + 1)
      · obtain ⟨i, a, b⟩ := ih g; /-> i : ℕ;  a : i < n;  b : ms (i + 1) < s ∧ s ≤ ms (i + 2) -/ exact ⟨i, by omega, b⟩
      --> g : ¬s ≤ ms (n + 1)
      · exact ⟨n, by omega, not_le.1 g, h⟩
  obtain ⟨i, hi, l, u⟩ := ex msn (not_le.1 h2).le
  --> i : ℕ;  hi : i < msn;  l : ms (i + 1) < s;  u : s ≤ ms (i + 2)
  obtain ⟨p0, p1⟩ := F.1.2 i (by omega)
  --> p0 : 0 < ms i;  p1 : ms i < ms (i + 1)
  have d : 0 < ms (i + 2) - ms (i + 1) := by linarith
  obtain ⟨θ, e⟩ : ∃ θ, s - ms (i + 1) = θ * (ms (i + 2) - ms (i + 1)) := ⟨_, (div_mul_cancel₀ _ d.ne').symm⟩
  have t0 : 0 ≤ θ := by nlinarith
  have t1 : θ ≤ 1 := by nlinarith
  refine .inr (.inr ⟨i, hi, θ, t0, t1, fun k hk => ?_⟩)
  --> k : ℕ;  hk : k < 22
  have a := (cvx_kpp k (-1)).2 (p0.trans p1) (hs.trans_le u) (sub_nonneg.2 t1) t0 (by ring)
  --> a : kpp k (-1) ((1 - θ) • ms (i + 1) + θ • ms (i + 2)) ≤ (1 - θ) • kpp k (-1) (ms (i + 1)) + θ • kpp k (-1) (ms (i + 2))
  simp only [smul_eq_mul] at a
  --> a : kpp k (-1) ((1 - θ) * ms (i + 1) + θ * ms (i + 2)) ≤ (1 - θ) * kpp k (-1) (ms (i + 1)) + θ * kpp k (-1) (ms (i + 2))
  rw [show (1 - θ) * ms (i + 1) + θ * ms (i + 2) = s by linarith] at a
  --> a : kpp k (-1) s ≤ (1 - θ) * kpp k (-1) (ms (i + 1)) + θ * kpp k (-1) (ms (i + 2))
  have cv : ConvexOn ℝ (Set.Ioi 0) fun s => kpp k 1 s + kd k / s + |kb k| * s :=
    (((cvx_kpp k 1).add ((convexOn_zpow (-1)).smul (kd_nn F hk))).add ((convexOn_id (convex_Ioi (0 : ℝ))).smul (abs_nonneg (kb k)))).congr fun s _ => by simp [div_eq_mul_inv]
  have b := cv.slope_mono_adjacent p0 hs p1 l
  --> b : (kpp k 1 (ms (i + 1)) + kd k / ms (i + 1) + |kb k| * ms (i + 1) - (kpp k 1 (ms i) + kd k / ms i + |kb k| * ms i)) / (ms (i + 1) - ms i) ≤ (kpp k 1 s + kd k / s + |kb k| * s - (kpp k 1 (ms (i + 1)) + kd k / ms (i + 1) + |kb k| * ms (i + 1))) / (s - ms (i + 1))
  rw [le_div_iff₀ (sub_pos.2 l), e] at b
  --> b : … * (θ * (ms (i + 2) - ms (i + 1))) ≤ kpp k 1 s + kd k / s + |kb k| * s - …
  simp only [kf_eq, kl0, kl1, kP, kN]; /-> ⊢ (1 - θ) * (kpp k 1 (ms (i + 1)) + kd k / ms (i + 1) + |kb k| * ms (i + 1) - kpp k (-1) (ms (i + 1))) + θ * (kpp k 1 (ms (i + 1)) + kd k / ms (i + 1) + |kb k| * ms (i + 1) + (kpp k 1 (ms (i + 1)) + kd k / ms (i + 1) + |kb k| * ms (i + 1) - (kpp k 1 (ms i) + kd k / ms i + |kb k| * ms i)) / (ms (i + 1) - ms i) * (ms (i + 2) - ms (i + 1)) - kpp k (-1) (ms (i + 2))) ≤ kpp k 1 s + kd k / s + |kb k| * s - kpp k (-1) s -/ linarith
theorem kf_nn (F : Ker.Facts) {k} (hk : k < 22) {s : ℝ} (hs : 0 < s) : 0 ≤ kf k s := by
  obtain ⟨-, a, b, c⟩ := F.2.1 k hk
  --> a : 0 < khd k;  b : 0 < ktl k;  c : ∀ i < msn, 0 < kl0 k i ∧ 0 < kl1 k i
  rcases k_cases F hs with h | h | ⟨i, hi, θ, t0, t1, h⟩
  --> h : ∀ k < 22, khd k ≤ kf k s
  · linarith [h k hk]
  --> h : ∀ k < 22, ktl k ≤ kf k s
  · linarith [h k hk]
  --> i : ℕ;  hi : i < msn;  θ : ℝ;  t0 : 0 ≤ θ;  t1 : θ ≤ 1
  --> h : ∀ k < 22, (1 - θ) * kl0 k i + θ * kl1 k i ≤ kf k s
  · nlinarith [h k hk, (c i hi).1, (c i hi).2]
theorem kf_prod (F : Ker.Facts) {k} (hk : k < 8) {s : ℝ} (hs : 0 < s) : 1 ≤ kf (2 * k + 2) s * kf (2 * k + 3) s := by
  have l2 : 2 * k + 2 < 22 := by omega
  have l3 : 2 * k + 3 < 22 := by omega
  obtain ⟨-, a, b, c⟩ := F.2.1 _ l3
  --> a : 0 < khd (2 * k + 3);  b : 0 < ktl (2 * k + 3)
  --> c : ∀ i < msn, 0 < kl0 (2 * k + 3) i ∧ 0 < kl1 (2 * k + 3) i
  obtain ⟨a', b', c'⟩ := F.2.2.1 k hk
  --> a' : 1 < khd (2 * k + 2) * khd (2 * k + 3);  b' : 1 < ktl (2 * k + 2) * ktl (2 * k + 3)
  --> c' : ∀ i < msn, 1 < kl0 (2 * k + 2) i * kl0 (2 * k + 3) i ∧ 1 < kl1 (2 * k + 2) i * kl1 (2 * k + 3) i
  have nn := kf_nn F l2 hs
  --> nn : 0 ≤ kf (2 * k + 2) s
  rcases k_cases F hs with h | h | ⟨i, hi, θ, t0, t1, h⟩
  --> h : ∀ k < 22, khd k ≤ kf k s
  · exact a'.le.trans (mul_le_mul (h _ l2) (h _ l3) a.le nn)
  --> h : ∀ k < 22, ktl k ≤ kf k s
  · exact b'.le.trans (mul_le_mul (h _ l2) (h _ l3) b.le nn)
  --> i : ℕ;  hi : i < msn;  θ : ℝ;  t0 : 0 ≤ θ;  t1 : θ ≤ 1
  --> h : ∀ k < 22, (1 - θ) * kl0 k i + θ * kl1 k i ≤ kf k s
  · obtain ⟨u0, u1⟩ := c i hi
    --> u0 : 0 < kl0 (2 * k + 3) i;  u1 : 0 < kl1 (2 * k + 3) i
    obtain ⟨w0, w1⟩ := c' i hi
    --> w0 : 1 < kl0 (2 * k + 2) i * kl0 (2 * k + 3) i;  w1 : 1 < kl1 (2 * k + 2) i * kl1 (2 * k + 3) i
    have t2 := sub_nonneg.2 t1
    --> t2 : 0 ≤ 1 - θ
    refine le_trans ?_ (mul_le_mul (h _ l2) (h _ l3) (by positivity) nn)
    --> ⊢ 1 ≤ ((1 - θ) * kl0 (2 * k + 2) i + θ * kl1 (2 * k + 2) i) * ((1 - θ) * kl0 (2 * k + 3) i + θ * kl1 (2 * k + 3) i)
    generalize kl0 (2 * k + 2) i = x0, kl1 (2 * k + 2) i = x1, kl0 (2 * k + 3) i = y0, kl1 (2 * k + 3) i = y1 at *
    --> x0 x1 y0 y1 : ℝ;  u0 : 0 < y0;  u1 : 0 < y1;  w0 : 1 < x0 * y0;  w1 : 1 < x1 * y1
    --> ⊢ 1 ≤ ((1 - θ) * x0 + θ * x1) * ((1 - θ) * y0 + θ * y1)
    have : 2 ≤ x0 * y1 + x1 * y0 := le_of_mul_le_mul_right (by
      --> ⊢ 2 * (y0 * y1) ≤ (x0 * y1 + x1 * y0) * (y0 * y1)
      nlinarith [mul_le_mul_of_nonneg_right w0.le (sq_nonneg y1), mul_le_mul_of_nonneg_right w1.le (sq_nonneg y0), sq_nonneg (y0 - y1)]) (mul_pos u0 u1)
    linarith [mul_le_mul_of_nonneg_right w0.le (sq_nonneg (1 - θ)), mul_le_mul_of_nonneg_right w1.le (sq_nonneg θ), mul_le_mul_of_nonneg_right this (mul_nonneg t0 t2)]

def KG (k : ℕ) (x : Space) : ℝ := kg k (‖x‖ ^ 2)
theorem KG_eq (k) (x A : Space) : KG k (x - A) = ∑ j ∈ range (kn k), kc k j * gs (kt k j) A x := rfl
theorem KG_comm (k) (x y : Space) : KG k (x - y) = KG k (y - x) := by simp only [KG, norm_sub_rev]
@[fun_prop] theorem slow_KG (k) : Slow (KG k) := by
  have : KG k = fun x => ∑ j ∈ range (kn k), kc k j * gs (kt k j) 0 x := by ext x; /-> x : Space  ⊢ KG k x = ∑ j ∈ range (kn k), kc k j * gs (kt k j) 0 x -/ rw [← KG_eq, sub_zero]
  rw [this]; /-> ⊢ Slow fun x => ∑ j ∈ range (kn k), kc k j * gs (kt k j) 0 x -/ exact .sum _ fun j _ => (slow_gs (kt_nn k j) 0).const_mul _
theorem slow_KG' (k) (A : Space) : Slow fun x => KG k (x - A) := (slow_KG k).comp (by fun_prop)
theorem slow_KG2 {N} (k) (i j : Fin N) : Slow fun x : Config N => KG k (x i - x j) := (slow_KG k).comp (by fun_prop)
theorem kf_space (F : Ker.Facts) {k} (x : Space) (h : k < 12 ∨ 18 ≤ k ∧ k < 22) : kf k (‖x‖ ^ 2) = ka k * yu x + kd k * (1 / ‖x‖ ^ 2) + KG k x := by
  have : kb k = 0 := h.elim (F.2.2.2.1.1 k) fun h => by
    --> h : 18 ≤ k ∧ k < 22  ⊢ kb k = 0
    have := F.2.2.2.1.2 (k - 18) (by omega); /-> this : kb (18 + (k - 18)) = 0 -/ rwa [Nat.add_sub_cancel' h.1] at this
  rw [mul_one_div, kf, this, abs_zero, zero_mul, add_zero]; /-> ⊢ ka k * yk (‖x‖ ^ 2) + kd k / ‖x‖ ^ 2 + kg k (‖x‖ ^ 2) = ka k * yu x + kd k / ‖x‖ ^ 2 + KG k x -/ rfl
theorem sq_pos_ne {x y : Space} (h : x ≠ y) : 0 < ‖x - y‖ ^ 2 := pow_pos (norm_pos_iff.2 (sub_ne_zero.2 h)) 2
theorem int_KG (k) {p : ℝ} (hp : 0 < p) (A P) : ∫ x, KG k (x - A) * gs p P x = kpot k p (‖A - P‖ ^ 2) := by
  simp only [KG_eq]
  --> ⊢ ∫ (x : Space), (∑ j ∈ range (kn k), kc k j * gs (kt k j) A x) * gs p P x = kpot k p (‖A - P‖ ^ 2)
  rw [Calculus.integral_sum_mul _ _ fun j _ => ((trial_gs hp P).rapid.slow_mul (slow_gs (kt_nn k j) A)).integrable]
  --> ⊢ ∑ i ∈ range (kn k), kc k i * ∫ (x : Space), gs (kt k i) A x * gs p P x = kpot k p (‖A - P‖ ^ 2)
  exact sum_congr rfl fun j _ => by rw [int_gs2 (by linarith [kt_nn k j])]
theorem kmat_eq (k A) {a b : ℝ} (ha : 0 < a) (hb : 0 < b) (x y z u v w) :
    ipv (fun x => KG k (x - nuc A)) (gs a (pt x y z)) (gs b (pt u v w)) = kmat k A a x y z b u v w := by
  simp only [ipv, gs_mul (add_pos ha hb), mul_left_comm (KG _ _), integral_const_mul, int_KG k (add_pos ha hb), nuc, pt_mid, pt_ds, kmat]

def II (k : ℕ) (f g : Space → ℝ) : ℝ := ∫ y, ∫ z, f y * g z * KG k (y - z)
theorem II_int (k) {f g : Space → ℝ} (hf : Trial f) (hg : Trial g) :
    Integrable (fun p : Space × Space => f p.1 * g p.2 * KG k (p.1 - p.2)) (volume.prod volume) := by
  simp only [KG_eq, mul_sum]
  --> ⊢ Integrable (fun p => ∑ i ∈ range (kn k), f p.1 * g p.2 * (kc k i * gs (kt k i) p.2 p.1)) (volume.prod volume)
  refine integrable_finsetSum _ fun j _ => (hf.integrable.mul_prod hg.integrable).mul_bdd (c := |kc k j|)
    (Continuous.aestronglyMeasurable (by unfold gs; fun_prop)) (.of_forall fun p => ?_)
  --> j : ℕ;  x✝ : j ∈ range (kn k);  p : Space × Space  ⊢ ‖kc k j * gs (kt k j) p.2 p.1‖ ≤ |kc k j|
  rw [norm_eq_abs, abs_mul]; /-> ⊢ |kc k j| * |gs (kt k j) p.2 p.1| ≤ |kc k j| -/ exact mul_le_of_le_one_right (abs_nonneg _) (gs_le (kt_nn _ _) _ _)
theorem II_comm (k) {f g : Space → ℝ} (hf : Trial f) (hg : Trial g) : II k f g = II k g f := by
  rw [II, integral_integral_swap (II_int k hf hg), II]; congr 1; ext y; congr 1; ext z; rw [KG_comm]; /-> y z : Space  ⊢ f z * g y * KG k (y - z) = g y * f z * KG k (y - z) -/ ring
theorem II_lc (k) {n c} {f : ℕ → Space → ℝ} {g} (hf : ∀ i, Trial (f i)) (hg : Trial g) :
    II k (lc n c f) g = ∑ i ∈ range n, c i * II k (f i) g := by
  have := fun i => (II_int k (hf i) hg).integral_prod_left
  --> this : ∀ (i : ℕ), Integrable (fun x => ∫ (y : Space), f i (x, y).1 * g (x, y).2 * KG k ((x, y).1 - (x, y).2)) volume
  simp only [II, mul_assoc, integral_const_mul] at this ⊢
  --> this : ∀ (i : ℕ), Integrable (fun x => f i x * ∫ (a : Space), g a * KG k (x - a)) volume
  --> ⊢ ∫ (y : Space), lc n c f y * ∫ (a : Space), g a * KG k (y - a) = ∑ x ∈ range n, c x * ∫ (y : Space), f x y * ∫ (a : Space), g a * KG k (y - a)
  exact Calculus.integral_sum_mul _ _ fun i _ => this i
theorem trial_mul {f g : Space → ℝ} (hf : Trial f) (hg : Trial g) : Trial (f * g) := by
  show Trial fun x => f x * g x; fun_prop
theorem II_lc2 (k) {n c d} {f : ℕ → Space → ℝ} {g} (hf : ∀ i, Trial (f i)) (hg : Trial g) :
    II k (lc n c f * lc n d f) g = ∑ i ∈ range n, ∑ j ∈ range n, c i * (d j * II k (f i * f j) g) := by
  have : lc n c f * lc n d f = lc n c fun i => lc n d fun j => f i * f j := by
    ext x; simp only [lc, Pi.mul_apply, sum_mul]; sc; simp only [mul_sum]; sc; /-> x : Space;  x✝² : x✝³ ∈ range n;  x✝ : x✝¹ ∈ range n  ⊢ c x✝³ * f x✝³ x * (d x✝¹ * f x✝¹ x) = c x✝³ * (d x✝¹ * (f x✝³ x * f x✝¹ x)) -/ ring
  rw [this, II_lc k (fun i => trial_lc fun j => trial_mul (hf i) (hf j)) hg]
  --> ⊢ ∑ i ∈ range n, c i * II k (lc n d fun j => f i * f j) g = …
  sc; /-> x✝ : x✝¹ ∈ range n  ⊢ c x✝¹ * II k (lc n d fun j => f x✝¹ * f j) g = ∑ j ∈ range n, c x✝¹ * (d j * II k (f x✝¹ * f j) g) -/ rw [II_lc k (fun j => trial_mul (hf _) (hf j)) hg, mul_sum]
theorem II_gs (k) {a b : ℝ} (ha : 0 < a) (hb : 0 < b) (c d : ℝ) (A B) :
    II k (fun x => c * gs a A x) (fun x => d * gs b B x) = c * d * ∑ j ∈ range (kn k),
      kc k j * p3 (π * π / (a * b + kt k j * (a + b))) * exp (-(a * b * kt k j / (a * b + kt k j * (a + b))) * ‖A - B‖ ^ 2) := by
  have this (y z) : c * gs a A y * (d * gs b B z) * KG k (y - z) = c * d * (gs a A y * (KG k (z - y) * gs b B z)) := by
    rw [KG_comm]; /-> ⊢ c * gs a A y * (d * gs b B z) * KG k (z - y) = c * d * (gs a A y * (KG k (z - y) * gs b B z)) -/ ring
  simp only [II, this, integral_const_mul, int_KG k hb]; congr 1
  --> ⊢ ∫ (a_1 : Space), gs a A a_1 * kpot k b (‖a_1 - B‖ ^ 2) = …
  simp only [kpot, mul_sum, mul_left_comm (gs a A _)]
  --> ⊢ ∫ (a_1 : Space), ∑ x ∈ range (kn k), kc k x * (gs a A a_1 * gov (kt k x) b (‖a_1 - B‖ ^ 2)) = …
  rw [integral_finsetSum]
  --> ⊢ ∑ i ∈ range (kn k), ∫ (a_1 : Space), kc k i * (gs a A a_1 * gov (kt k i) b (‖a_1 - B‖ ^ 2)) = …
  · sc; rw [integral_const_mul, int_gs3 ha hb (kt_nn _ _)]; /-> x✝ : x✝¹ ∈ range (kn k)  ⊢ kc k x✝¹ * (p3 (π * π / (a * b + kt k x✝¹ * (a + b))) * rexp (-(a * b * kt k x✝¹ / (a * b + kt k x✝¹ * (a + b))) * ‖A - B‖ ^ 2)) = kc k x✝¹ * p3 (π * π / (a * b + kt k x✝¹ * (a + b))) * rexp (-(a * b * kt k x✝¹ / (a * b + kt k x✝¹ * (a + b))) * ‖A - B‖ ^ 2) -/ ring
  --> ⊢ ∀ i ∈ range (kn k), Integrable (fun a_2 => kc k i * (gs a A a_2 * gov (kt k i) b (‖a_2 - B‖ ^ 2))) volume
  · intro j _
    --> j : ℕ;  a✝ : j ∈ range (kn k)
    --> ⊢ Integrable (fun a_1 => kc k j * (gs a A a_1 * gov (kt k j) b (‖a_1 - B‖ ^ 2))) volume
    have := kt_nn k j
    --> this : 0 ≤ kt k j
    simp only [gov_gs]
    --> ⊢ Integrable (fun a_1 => kc k j * (gs a A a_1 * (p3 (π / (kt k j + b)) * gs (kt k j * b / (kt k j + b)) B a_1))) volume
    exact (((trial_gs ha A).rapid.mul_slow ((slow_gs (by positivity) B).const_mul _)).const_mul _).integrable

theorem sum_skip (m l : ℕ) (c f : ℕ → ℝ) (h : ∀ d < l, c d = 0) :
    ∑ d ∈ range (m - l), c (l + d) * f (l + d) = ∑ d ∈ range m, c d * f d := by
  rw [← sum_Ico_eq_sum_range fun d => c d * f d]
  --> ⊢ ∑ k ∈ Ico l m, c k * f k = ∑ d ∈ range m, c d * f d
  exact sum_subset (fun d => by simp) fun d a b => by rw [h d (by grind), zero_mul]
def HT (m : ℕ) (u v : ℕ → ℝ) (f : ℕ → ℕ → ℝ) : ℝ :=
  ∑ a ∈ range m, ∑ b ∈ range (a + 1), (u a * v b + v a * u b) * f a b
theorem HT_eq (m u v f) : ∑ a ∈ range m, u a * ∑ b ∈ range (a + 1), v b * f a b +
    ∑ a ∈ range m, v a * ∑ b ∈ range (a + 1), u b * f a b = HT m u v f := by
  simp only [HT, mul_sum, add_mul, sum_add_distrib, mul_assoc]
theorem HT_congr {m u v f g} (h : ∀ a < m, ∀ b ≤ a, f a b = g a b) : HT m u v f = HT m u v g :=
  sum_congr rfl fun a ha => sum_congr rfl fun b hb => by rw [h a (by grind) b (by grind)]
theorem II_half (k) {n c d} {f : ℕ → Space → ℝ} {g} (hf : ∀ i, Trial (f i)) (hg : Trial g) :
    II k (lc n c f * lc n d f) g = HT n c d fun a b => hw a b * II k g (f a * f b) := by
  rw [II_lc2 k hf hg, sum_half, HT]
  --> ⊢ ∑ a ∈ range n, ∑ b ∈ range (a + 1), hw a b * (c a * (d b * II k (f a * f b) g) + c b * (d a * II k (f b * f a) g)) = ∑ a ∈ range n, ∑ b ∈ range (a + 1), (c a * d b + d a * c b) * (hw a b * II k g (f a * f b))
  refine sum_congr rfl fun a _ => sum_congr rfl fun b _ => ?_
  --> a : ℕ;  x✝¹ : a ∈ range n;  b : ℕ;  x✝ : b ∈ range (a + 1)
  --> ⊢ hw a b * (c a * (d b * II k (f a * f b) g) + c b * (d a * II k (f b * f a) g)) = (c a * d b + d a * c b) * (hw a b * II k g (f a * f b))
  rw [mul_comm (f b), II_comm k hg (trial_mul (hf a) (hf b))]; /-> ⊢ hw a b * (c a * (d b * II k (f a * f b) g) + c b * (d a * II k (f a * f b) g)) = (c a * d b + d a * c b) * (hw a b * II k (f a * f b) g) -/ ring
def HH (k n : ℕ) (f : ℕ → Space → ℝ) (p q r s : ℕ → ℝ) : ℝ :=
  HT n p q fun a b => HT (a + 1) r s fun c d => hw a c * (hw a b * hw c d * II k (f a * f b) (f c * f d))
theorem II_full (k n) {f : ℕ → Space → ℝ} (hf : ∀ i, Trial (f i)) (p q r s) :
    II k (lc n p f * lc n q f) (lc n r f * lc n s f) = HH k n f p q r s + HH k n f r s p q := by
  rw [II_half k hf (trial_mul (trial_lc hf) (trial_lc hf))]
  --> ⊢ (HT n p q fun a b => hw a b * II k (lc n r f * lc n s f) (f a * f b)) = HH k n f p q r s + HH k n f r s p q
  simp only [II_half k hf (trial_mul (hf _) (hf _)), HH, HT, mul_sum]
  rw [sum_congr rfl fun a _ => sum_comm, sum_half, ← sum_add_distrib]
  refine sum_congr rfl fun a _ => ?_
  --> a : ℕ;  x✝ : a ∈ range n  ⊢ (long)
  conv_rhs => congr <;> rw [sum_comm]
  rw [← sum_add_distrib]
  refine sum_congr rfl fun c _ => ?_
  --> c : ℕ;  x✝ : c ∈ range (a + 1)  ⊢ (long)
  simp only [mul_add (hw a c), mul_sum]; congr 1
  --> ⊢ ∑ x ∈ range (a + 1), ∑ i ∈ range (c + 1), hw a c * ((p a * q x + q a * p x) * (hw a x * ((r c * s i + s c * r i) * (hw c i * II k (f a * f x) (f c * f i))))) = ∑ x ∈ range (a + 1), ∑ i ∈ range (c + 1), (p a * q x + q a * p x) * ((r c * s i + s c * r i) * (hw a c * (hw a x * hw c i * II k (f a * f x) (f c * f i))))
  · sc; sc; /-> x✝² : x✝³ ∈ range (a + 1);  x✝ : x✝¹ ∈ range (c + 1)  ⊢ hw a c * ((p a * q x✝³ + q a * p x✝³) * (hw a x✝³ * ((r c * s x✝¹ + s c * r x✝¹) * (hw c x✝¹ * II k (f a * f x✝³) (f c * f x✝¹))))) = (p a * q x✝³ + q a * p x✝³) * ((r c * s x✝¹ + s c * r x✝¹) * (hw a c * (hw a x✝³ * hw c x✝¹ * II k (f a * f x✝³) (f c * f x✝¹)))) -/ ring
  --> ⊢ ∑ x ∈ range (c + 1), ∑ i ∈ range (a + 1), hw a c * ((p c * q x + q c * p x) * (hw c x * ((r a * s i + s a * r i) * (hw a i * II k (f c * f x) (f a * f i))))) = ∑ x ∈ range (a + 1), ∑ i ∈ range (c + 1), (r a * s x + s a * r x) * ((p c * q i + q c * p i) * (hw a c * (hw a x * hw c i * II k (f a * f x) (f c * f i))))
  · rw [sum_comm]; sc; sc; rw [II_comm k (trial_mul (hf c) (hf _)) (trial_mul (hf a) (hf _))]; /-> x✝² : x✝³ ∈ range (a + 1);  x✝ : x✝¹ ∈ range (c + 1)  ⊢ hw a c * ((p c * q x✝¹ + q c * p x✝¹) * (hw c x✝¹ * ((r a * s x✝³ + s a * r x✝³) * (hw a x✝³ * II k (f a * f x✝³) (f c * f x✝¹))))) = (r a * s x✝³ + s a * r x✝³) * ((p c * q x✝¹ + q c * p x✝¹) * (hw a c * (hw a x✝³ * hw c x✝¹ * II k (f a * f x✝³) (f c * f x✝¹)))) -/ ring
end W
end
end

-- Module EriU
def EriU.Facts : Prop :=
  (((Numerics.«u_K») < (200 : ℕ)) ∧ (((Numerics.«u_n») < (200 : ℕ)) ∧ (((Numerics.«u_nc») < (200 : ℕ)) ∧ ((∀ «a» : ℕ, «a» < (Numerics.«u_K») → ((Numerics.«u_cl» «a») < (Numerics.«u_nc»))) ∧ (∀ «s» : ℕ, «s» < (Numerics.«u_n») → (∀ «d» : ℕ, «d» < (Numerics.«u_lo» «s») → ((Numerics.«u_C» «s» «d») = (0 : ℝ)))))))) ∧
  (∀ «i» : ℕ, «i» < (Numerics.«u_n») → ((0 : ℝ) < (Numerics.«u_W» «i» «i»))) ∧
  True
section
noncomputable section
namespace W
open QM Finset Numerics Real
def u_P (a : ℕ) : Space := pt (u_x a) (u_y a) (u_z a)
def u_χ (a : ℕ) : Space → ℝ := gs (u_a a) (u_P a)
def u_φ (p : ℕ) : Space → ℝ := lc u_K (u_C p) u_χ
theorem u_a_pos (a) : 0 < u_a a := exp_pos _
@[fun_prop] theorem u_χ_trial (a) : Trial (u_χ a) := trial_gs (u_a_pos a) _
@[fun_prop] theorem u_φ_trial (a) : Trial (u_φ a) := trial_lc u_χ_trial
theorem u_S_eq (a b) : ip (u_χ a) (u_χ b) = u_S a b := by
  simp only [ip, u_χ, int_gs2 (add_pos (u_a_pos a) (u_a_pos b)), u_P, pt_ds]; /-> ⊢ gov (u_a a) (u_a b) (ds (u_x a) (u_y a) (u_z a) (u_x b) (u_y b) (u_z b)) = u_S a b -/ rfl
theorem u_E2_eq (B : Base.Facts) (F : EriU.Facts) {a b c d} (ha : a < u_K) (hb : b ≤ a) (hc : c ≤ a) (hd : d ≤ c) :
    u_E2 (tri a b) (tri c d) = hw a c * (hw a b * hw c d * II 0 (u_χ a * u_χ b) (u_χ c * u_χ d)) := by
  obtain ⟨k, -, nc, cl, -⟩ := F.1
  --> k : u_K < 200;  nc : u_nc < 200;  cl : ∀ a < u_K, u_cl a < u_nc
  have ce (a b) (ha : a < u_K) (hb : b < u_K) : u_ce (tri (u_cl a) (u_cl b)) = u_a a + u_a b :=
    tri_sym B ((cl a ha).trans nc) ((cl b hb).trans nc) (fun i j => u_ex i + u_ex j) (add_comm _ _)
  have p (a b) := add_pos (u_a_pos a) (u_a_pos b)
  --> p : ∀ (a b : ℕ), 0 < u_a a + u_a b
  simp only [u_E2, tri_dec B (by omega : a < 200) hb, tri_dec B (by omega : c < 200) hd, u_E1, if_pos hc, u_E0, u_f0, u_f1,
    ce a b ha (by omega), ce c d (by omega) (by omega), Pi.mul_def, u_χ, gs_mul (p _ _), II_gs 0 (p a b) (p c d),
    u_P, pt_mid, pt_ds, u_pq, u_px, u_py, u_pz, u_r]
  generalize ∑ j ∈ range (kn 0), (_ : ℝ) = X
  --> X : ℝ  ⊢ (long)
  ring
theorem u_half (F : EriU.Facts) (m) (f : ℕ → ℕ → ℝ) {r s} (hr : r < u_n) (hs : s < u_n) (T : ℕ → ℝ)
    (hT : ∀ c < m, T c = ∑ d ∈ range (c + 1 - u_lo s), u_C s (u_lo s + d) * f c (u_lo s + d)) :
    ∑ c ∈ range (m - max (u_lo r) (u_lo s)), u_C r (max (u_lo r) (u_lo s) + c) * T (max (u_lo r) (u_lo s) + c) =
      ∑ c ∈ range m, u_C r c * ∑ d ∈ range (c + 1), u_C s d * f c d := by
  obtain ⟨-, -, -, -, z⟩ := F.1
  --> z : ∀ s < u_n, ∀ d < u_lo s, u_C s d = 0
  rw [← sum_Ico_eq_sum_range fun c => u_C r c * T c, sum_subset (s₂ := range m) (fun d => by simp)]
  --> ⊢ ∑ x ∈ range m, u_C r x * T x = ∑ c ∈ range m, u_C r c * ∑ d ∈ range (c + 1), u_C s d * f c d
  · exact sum_congr rfl fun c hc => by rw [hT c (mem_range.1 hc), sum_skip _ _ _ (f c) (z s hs)]
  --> ⊢ ∀ x ∈ range m, x ∉ Ico (max (u_lo r) (u_lo s)) m → u_C r x * T x = 0
  · intro c a b
    --> c : ℕ;  a : c ∈ range m;  b : c ∉ Ico (max (u_lo r) (u_lo s)) m  ⊢ u_C r c * T c = 0
    rw [mem_range] at a; rw [mem_Ico] at b
    --> a : c < m;  b : ¬(max (u_lo r) (u_lo s) ≤ c ∧ c < m)
    by_cases h : c < u_lo r
    --> h : c < u_lo r
    · rw [z r hr c h, zero_mul]
    --> h : ¬c < u_lo r
    · rw [hT c a, show c + 1 - u_lo s = 0 by omega]; /-> ⊢ u_C r c * ∑ d ∈ range 0, u_C s (u_lo s + d) * f c (u_lo s + d) = 0 -/ simp
theorem u_T9_eq (B : Base.Facts) (F : EriU.Facts) {p q r s} (hp : p < u_n) (hq : q < u_n) (hr : r < u_n) (hs : s < u_n) :
    u_T9 (tri r s) (tri p q) = HH 0 u_K u_χ (u_C p) (u_C q) (u_C r) (u_C s) := by
  obtain ⟨k, n, -⟩ := F.1
  --> k : u_K < 200;  n : u_n < 200
  rw [u_T9, tri_sym B (hp.trans n) (hq.trans n) (u_T8 _) (add_comm _ _), u_T8, u_T7, u_T7,
    u_half F _ (fun c d => u_T4 (tri r s) (tri c d)) hp hq (u_T6 (tri r s) q) fun _ _ => rfl,
    u_half F _ (fun c d => u_T4 (tri r s) (tri c d)) hq hp (u_T6 (tri r s) p) fun _ _ => rfl, HT_eq]
  --> ⊢ (HT u_K (u_C p) (u_C q) fun c d => u_T4 (tri r s) (tri c d)) = HH 0 u_K u_χ (u_C p) (u_C q) (u_C r) (u_C s)
  refine HT_congr fun a ha b hb => ?_
  --> a : ℕ;  ha : a < u_K;  b : ℕ;  hb : b ≤ a
  --> ⊢ u_T4 (tri r s) (tri a b) = HT (a + 1) (u_C r) (u_C s) fun c d => hw a c * (hw a b * hw c d * II 0 (u_χ a * u_χ b) (u_χ c * u_χ d))
  have e := (tri_dec B (ha.trans k) hb).1
  --> e : tra (tri a b) = a
  have h (s) (c) (hc : c < a + 1) : u_T1 (tri a b) s c = u_T0 (tri a b) s c (u_lo s) := if_pos (by omega)
  rw [u_T4, tri_sym B (hr.trans n) (hs.trans n) (u_T3 _) (add_comm _ _), u_T3, u_T2, u_T2, e,
    u_half F _ (fun c d => u_E2 (tri a b) (tri c d)) hr hs _ (h s),
    u_half F _ (fun c d => u_E2 (tri a b) (tri c d)) hs hr _ (h r), HT_eq]
  --> ⊢ (HT (a + 1) (u_C r) (u_C s) fun c d => u_E2 (tri a b) (tri c d)) = …
  exact HT_congr fun c hc d hd => u_E2_eq B F ha hb (by omega) hd
theorem u_g_eq (B : Base.Facts) (F : EriU.Facts) {p q r s} (hp : p < u_n) (hq : q < u_n) (hr : r < u_n) (hs : s < u_n) :
    II 0 (u_φ p * u_φ q) (u_φ r * u_φ s) = u_g p q r s := by
  rw [u_g, u_T9_eq B F hp hq hr hs, u_T9_eq B F hr hs hp hq]; /-> ⊢ … = HH 0 u_K u_χ (u_C p) (u_C q) (u_C r) (u_C s) + HH 0 u_K u_χ (u_C r) (u_C s) (u_C p) (u_C q) -/ exact II_full _ _ u_χ_trial ..
theorem u_orth (F : EriU.Facts) {i j} (hi : i < u_n) (hj : j < u_n) : ip (u_φ i) (u_φ j) = dl i j := by
  have O := orbitals_of_gramSchmidt (M := u_K) (n := u_n) (U := u_U) (fun p _ => u_χ_trial p) u_S u_C0 u_W (fun p _ q _ => u_S_eq p q)
    (fun j _ i _ => by rw [u_W]; rfl) (fun i p => by rw [u_U]) F.2.1
  --> O : Orbitals u_n (combine u_K u_χ u_U)
  exact (O.overlap (u_n - 1 - i) (by omega) (u_n - 1 - j) (by omega)).trans (if_congr (by omega) rfl rfl)
end W
end
end

-- Module Cid
section
noncomputable section
namespace W.Cid
open QM.CI Finset
def one (D : ℕ → Module.End ℝ QM.CI.Vec) (S : Finset ℕ) (v : ℕ → QM.CI.Vec) : QM.CI.Vec := ∑ j ∈ S, D j (v j)
theorem cre_ann' (p q) (v : QM.CI.Vec) : cre p (ann q v) = (if p = q then v else 0) - ann q (cre p v) := by
  rw [ann_cre]; simp [eq_comm]
section
variable {D : ℕ → Module.End ℝ QM.CI.Vec} {L : Module.End ℝ QM.CI.Vec} {S : Finset ℕ} {k : ℕ} {v w : ℕ → QM.CI.Vec}
theorem hit (h : ∀ j u, L (D j u) = (if k = j then u else 0) - D j (L u)) (hk : k ∈ S)
    (e : ∀ j ∈ S, L (v j) = -w j) : L (one D S v) = v k + one D S w := by
  simp +contextual [one, h, e, sum_add_distrib, hk]
theorem pass (h : ∀ j u, L (D j u) = -D j (L u)) (e : ∀ j ∈ S, L (v j) = -w j) : L (one D S v) = one D S w := by
  simp +contextual [one, h, e]
theorem hit0 (h : ∀ j u, L (D j u) = (if k = j then u else 0) - D j (L u)) (hk : k ∈ S)
    (e : ∀ j ∈ S, L (v j) = 0) : L (one D S v) = v k := by
  simp +contextual [one, h, e, hk]
theorem pass0 (h : ∀ j u, L (D j u) = -D j (L u)) (e : ∀ j ∈ S, L (v j) = 0) : L (one D S v) = 0 := by
  simp +contextual [one, h, e]
end
structure Amp where
  M : ℕ
  t : ℕ → ℕ → ℕ → ℕ → ℝ
  big : 17 ≤ M
  ab : ∀ a b i j, t a b i j = -t b a i j
  ij : ∀ a b i j, t a b i j = -t a b j i
def Φ : QM.CI.Vec := basis (range 17)
variable (T : Amp) {a b c d i j k l : ℕ}
def X3 (a b i : ℕ) := one ann (range 17) fun j => T.t a b i j • Φ
def X2 (a b : ℕ) := (1 / 2 : ℝ) • one ann (range 17) (X3 T a b)
def X1 (a : ℕ) := one cre (Ico 17 T.M) (X2 T a)
def Ψ := Φ + (1 / 2 : ℝ) • one cre (Ico 17 T.M) (X1 T)
def Z (a i : ℕ) := one cre (Ico 17 T.M) fun b => X3 T a b i
def Z2 (a i j : ℕ) := one cre (Ico 17 T.M) fun b => T.t a b i j • Φ
def Y1 (i : ℕ) := (1 / 2 : ℝ) • one cre (Ico 17 T.M) fun a => Z T a i
def Y2 (i j : ℕ) := (1 / 2 : ℝ) • one cre (Ico 17 T.M) fun a => Z2 T a i j
variable {T}
theorem cΦ (h : i ∈ range 17) : cre i Φ = 0 := by rw [Φ, cre_basis, if_pos h]
theorem aΦ (h : a ∈ Ico 17 T.M) : ann a Φ = 0 := by rw [Φ, ann_basis, if_neg (by grind)]
theorem cX3 (h : j ∈ range 17) : cre j (X3 T a b i) = T.t a b i j • Φ := hit0 (cre_ann' j) h (by simp [cΦ h])
theorem cX2 (h : i ∈ range 17) : cre i (X2 T a b) = X3 T a b i := by
  rw [X2, map_smul, hit (w := fun j => T.t a b i j • Φ) (cre_ann' i) h fun j _ => by rw [cX3 h, T.ij, neg_smul], ← X3]; /-> ⊢ (1 / 2) • (X3 T a b i + X3 T a b i) = X3 T a b i -/ module
theorem aX3 (h : c ∈ Ico 17 T.M) : ann c (X3 T a b i) = 0 := pass0 (ann_ann c) (by simp [aΦ h])
theorem aX2 (h : c ∈ Ico 17 T.M) : ann c (X2 T a b) = 0 := by
  rw [X2, map_smul, pass0 (ann_ann c) fun _ _ => aX3 h, smul_zero]
theorem aX1 (h : b ∈ Ico 17 T.M) : ann b (X1 T a) = X2 T a b := hit0 (ann_cre b) h fun _ _ => aX2 h
theorem X2_swap : X2 T a b = -X2 T b a := by simp [X2, X3, one, T.ab a b]
theorem aΨ (h : a ∈ Ico 17 T.M) : ann a (Ψ T) = X1 T a := by
  rw [Ψ, map_add, aΦ h, map_smul, hit (w := X2 T a) (ann_cre a) h fun j _ => by rw [aX1 h, X2_swap], ← X1]; /-> ⊢ 0 + (1 / 2) • (X1 T a + X1 T a) = X1 T a -/ module
theorem cX1 (h : i ∈ range 17) : cre i (X1 T a) = -Z T a i := by
  rw [X1, pass (w := fun b => -X3 T a b i) (cre_cre i) (by simp [cX2 h])]; /-> ⊢ (one cre (Ico 17 T.M) fun b => -X3 T a b i) = -Z T a i -/ simp [Z, one]
theorem cZ (h : j ∈ range 17) : cre j (Z T a i) = -Z2 T a i j := by
  rw [Z, pass (w := fun b => -(T.t a b i j • Φ)) (cre_cre j) (by simp [cX3 h])]; /-> ⊢ (one cre (Ico 17 T.M) fun b => -(T.t a b i j • Φ)) = -Z2 T a i j -/ simp [Z2, one]
theorem aZ (h : b ∈ Ico 17 T.M) : ann b (Z T a i) = X3 T a b i := hit0 (ann_cre b) h fun _ _ => aX3 h
theorem aZ2 (h : b ∈ Ico 17 T.M) : ann b (Z2 T a i j) = T.t a b i j • Φ := hit0 (ann_cre b) h (by simp [aΦ h])
theorem cΨ (h : i ∈ range 17) : cre i (Ψ T) = Y1 T i := by
  rw [Ψ, map_add, cΦ h, map_smul, pass (cre_cre i) fun j _ => cX1 h, zero_add, Y1]
theorem cY1 (h : j ∈ range 17) : cre j (Y1 T i) = Y2 T i j := by
  rw [Y1, map_smul, pass (cre_cre j) fun j _ => cZ h, Y2]
theorem ac (h : a ∈ Ico 17 T.M) (hi : i ∈ range 17) (u) : ann a (cre i u) = -cre i (ann a u) := by
  rw [ann_cre, if_neg (by grind), zero_sub]
theorem aY1 (h : a ∈ Ico 17 T.M) (hi : i ∈ range 17) : ann a (Y1 T i) = Z T a i := by
  rw [← cΨ hi, ac h hi, aΨ h, cX1 hi, neg_neg]
theorem aY2 (h : a ∈ Ico 17 T.M) (hi : i ∈ range 17) (hj : j ∈ range 17) : ann a (Y2 T i j) = Z2 T a i j := by
  rw [← cY1 hj, ac h hj, aY1 h hi, cZ hj, neg_neg]
theorem dann (h : i ∈ range 17) (u v) : dot T.M (ann i u) v = dot T.M u (cre i v) := by
  rw [dot_comm, ← dot_cre ((mem_range.1 h).trans_le T.big), dot_comm]
theorem dann' (h : i ∈ range 17) (u v) : dot T.M u (ann i v) = dot T.M (cre i u) v := by
  rw [dot_comm, dann h, dot_comm]
theorem dO (v u) : dot T.M (one ann (range 17) v) u = ∑ j ∈ range 17, dot T.M (v j) (cre j u) := by
  simp +contextual only [one, map_sum, LinearMap.sum_apply, dann]
theorem dV (v u) : dot T.M (one cre (Ico 17 T.M) v) u = ∑ j ∈ Ico 17 T.M, dot T.M (v j) (ann j u) := by
  simp only [one, map_sum, LinearMap.sum_apply]; /-> ⊢ ∑ d ∈ Ico 17 T.M, ((dot T.M) ((cre d) (v d))) u = ∑ j ∈ Ico 17 T.M, ((dot T.M) (v j)) ((ann j) u) -/ exact sum_congr rfl fun j h => dot_cre (mem_Ico.1 h).2 ..
theorem dΦ : dot T.M Φ Φ = 1 := by rw [Φ, dot_basis (range_mono T.big)]; /-> ⊢ basis (range 17) (range 17) = 1 -/ simp [basis]
theorem dS (c : ℝ) (u v) : dot T.M (c • u) v = c * dot T.M u v := by simp
theorem dS' (c : ℝ) (u v) : dot T.M u (c • v) = c * dot T.M u v := by simp
theorem d33 : dot T.M (X3 T a b i) (X3 T c d k) = ∑ j ∈ range 17, T.t a b i j * T.t c d k j := by
  rw [X3, dO]; /-> ⊢ ∑ j ∈ range 17, ((dot T.M) (T.t a b i j • Φ)) ((cre j) (X3 T c d k)) = … -/ exact sum_congr rfl fun j h => by rw [cX3 h, dS, dS', dΦ, mul_one]
theorem d22 : dot T.M (X2 T a b) (X2 T c d) = 1 / 2 * ∑ i ∈ range 17, ∑ j ∈ range 17, T.t a b i j * T.t c d i j := by
  rw [X2, dS, dO]; /-> ⊢ 1 / 2 * ∑ j ∈ range 17, ((dot T.M) (X3 T a b j)) ((cre j) (X2 T c d)) = … -/ simp +contextual only [cX2, d33]
theorem d11 : dot T.M (X1 T a) (X1 T c) = ∑ b ∈ Ico 17 T.M, dot T.M (X2 T a b) (X2 T c b) := by
  rw [X1, dV]; /-> ⊢ ∑ j ∈ Ico 17 T.M, ((dot T.M) (X2 T a j)) ((ann j) (X1 T c)) = … -/ simp +contextual only [aX1]
theorem dΦΨ : dot T.M Φ (Ψ T) = 1 := by
  rw [dot_comm, Ψ, map_add, LinearMap.add_apply, dS, dV, dΦ, sum_eq_zero fun a h => by rw [aΦ h, map_zero]]; /-> ⊢ 1 + 1 / 2 * 0 = 1 -/ simp
theorem dΨ : dot T.M (Ψ T) (Ψ T) = 1 + 1 / 2 * ∑ a ∈ Ico 17 T.M, dot T.M (X1 T a) (X1 T a) := by
  nth_rw 1 [Ψ]; rw [map_add, LinearMap.add_apply, dS, dV, dΦΨ]; /-> ⊢ 1 + 1 / 2 * ∑ j ∈ Ico 17 T.M, ((dot T.M) (X1 T j)) ((ann j) (Ψ T)) = … -/ simp +contextual only [aΨ]
theorem dZZ : dot T.M (Z T a i) (Z T c k) = ∑ b ∈ Ico 17 T.M, ∑ j ∈ range 17, T.t a b i j * T.t c b k j := by
  rw [Z, dV]; /-> ⊢ ∑ j ∈ Ico 17 T.M, ((dot T.M) (X3 T a j i)) ((ann j) (Z T c k)) = … -/ simp +contextual only [aZ, d33]
theorem dY1 (h : k ∈ range 17) : dot T.M (Y1 T i) (Y1 T k) = 1 / 2 * ∑ a ∈ Ico 17 T.M, dot T.M (Z T a i) (Z T a k) := by
  rw [Y1, dS, dV]; /-> ⊢ 1 / 2 * ∑ j ∈ Ico 17 T.M, ((dot T.M) (Z T j i)) ((ann j) (Y1 T k)) = … -/ simp +contextual only [aY1, h]
theorem dY2 (h : k ∈ range 17) (hl : l ∈ range 17) : dot T.M (Y2 T i j) (Y2 T k l) =
    1 / 2 * ∑ a ∈ Ico 17 T.M, ∑ b ∈ Ico 17 T.M, T.t a b i j * T.t a b k l := by
  rw [Y2, dS, dV]; congr 1; refine sum_congr rfl fun a ha => ?_
  --> a : ℕ;  ha : a ∈ Ico 17 T.M
  --> ⊢ ((dot T.M) (Z2 T a i j)) ((ann a) (Y2 T k l)) = ∑ b ∈ Ico 17 T.M, T.t a b i j * T.t a b k l
  rw [aY2 ha h hl, Z2, dV]; /-> ⊢ ∑ j_1 ∈ Ico 17 T.M, ((dot T.M) (T.t a j_1 i j • Φ)) ((ann j_1) (Z2 T a k l)) = … -/ exact sum_congr rfl fun b hb => by rw [aZ2 hb, dS, dS', dΦ, mul_one]
theorem dX1 {u} (h : ∀ c ∈ Ico 17 T.M, ann c u = 0) : dot T.M u (X1 T a) = 0 := by
  rw [dot_comm, X1, dV]; /-> ⊢ ∑ j ∈ Ico 17 T.M, ((dot T.M) (X2 T a j)) ((ann j) u) = 0 -/ exact sum_eq_zero fun c hc => by rw [h c hc, map_zero]
theorem vvvo (h : i ∈ range 17) : dot T.M (X2 T a b) (ann i (X1 T c)) = 0 := by
  rw [dann' h, cX2 h]; /-> ⊢ ((dot T.M) (X3 T a b i)) (X1 T c) = 0 -/ exact dX1 fun _ => aX3
theorem vo (h : i ∈ range 17) : dot T.M (X1 T a) (ann i (Ψ T)) = 0 := by
  rw [X1, dV]; /-> ⊢ ∑ j ∈ Ico 17 T.M, ((dot T.M) (X2 T a j)) ((ann j) ((ann i) (Ψ T))) = 0 -/ exact sum_eq_zero fun b hb => by rw [ann_ann, aΨ hb, map_neg, vvvo h, neg_zero]
theorem vooo (hi : i ∈ range 17) (hj : j ∈ range 17) (hk : k ∈ range 17) :
    dot T.M (ann i (X1 T a)) (ann k (ann j (Ψ T))) = 0 := by
  rw [dann hi, X1, dV]; refine sum_eq_zero fun b hb => ?_
  --> b : ℕ;  hb : b ∈ Ico 17 T.M
  --> ⊢ ((dot T.M) (X2 T a b)) ((ann b) ((cre i) ((ann k) ((ann j) (Ψ T))))) = 0
  rw [ac hb hi, ann_ann b, ann_ann b, aΨ hb]; simp only [map_neg, neg_neg, neg_eq_zero]
  --> ⊢ ((dot T.M) (X2 T a b)) ((cre i) ((ann k) ((ann j) (X1 T b)))) = 0
  rw [← dann hi, dann' hk, dann' hj]
  --> ⊢ ((dot T.M) ((cre j) ((cre k) ((ann i) (X2 T a b))))) (X1 T b) = 0
  exact dX1 fun c hc => by rw [ac hc hj, ac hc hk, ann_ann, aX2 hc]; /-> c : ℕ;  hc : c ∈ Ico 17 T.M  ⊢ -(cre j) (-(cre k) (-(ann i) 0)) = 0 -/ simp
theorem vvoo (hi : i ∈ range 17) (hj : j ∈ range 17) : dot T.M (X2 T a b) (ann j (ann i (Ψ T))) = T.t a b j i := by
  rw [dann' hj, dann' hi, cX2 hj, cX3 hi, dS, dΦΨ, mul_one]
theorem flip (hi : i ∈ range 17) (hj : j ∈ range 17) (u v) :
    dot T.M (ann i u) (ann j v) = (if i = j then 1 else 0) * dot T.M u v - dot T.M (cre j u) (cre i v) := by
  rw [dann hi, cre_ann', map_sub, dann' hj]; /-> ⊢ ((dot T.M) u) (if i = j then v else 0) - ((dot T.M) ((cre j) u)) ((cre i) v) = … -/ split_ifs <;> simp
theorem vovo (hi : i ∈ range 17) (hj : j ∈ range 17) : dot T.M (ann i (X1 T a)) (ann j (X1 T b)) =
    (if i = j then 1 else 0) * dot T.M (X1 T a) (X1 T b) - dot T.M (Z T a j) (Z T b i) := by
  rw [flip hi hj, cX1 hi, cX1 hj]; /-> ⊢ … - ((dot T.M) (-Z T a j)) (-Z T b i) = (if i = j then 1 else 0) * ((dot T.M) (X1 T a)) (X1 T b) - ((dot T.M) (Z T a j)) (Z T b i) -/ simp only [map_neg, LinearMap.neg_apply, neg_neg]
theorem oooo (hi : i ∈ range 17) (hj : j ∈ range 17) (hk : k ∈ range 17) (hl : l ∈ range 17) :
    dot T.M (ann j (ann i (Ψ T))) (ann l (ann k (Ψ T))) =
    (if j = l then 1 else 0) * dot T.M (ann i (Ψ T)) (ann k (Ψ T)) - (if l = i then 1 else 0) * dot T.M (ann j (Ψ T)) (ann k (Ψ T))
    + (if j = k then 1 else 0) * dot T.M (Y1 T l) (Y1 T i) - (if i = k then 1 else 0) * dot T.M (Y1 T l) (Y1 T j)
    + dot T.M (Y2 T l k) (Y2 T j i) := by
  have e (p q : ℕ) (u : QM.CI.Vec) : (if p = q then u else 0) = (if p = q then (1 : ℝ) else 0) • u := by simp
  rw [flip hj hl, cre_ann' l, e, map_sub, LinearMap.sub_apply, dS, ← dann hj (Ψ T), cre_ann' j, e, map_sub, dS', cΨ hl, cΨ hj,
    flip hi hk (Y1 T l), dann hi (Y1 T l), cΨ hi, cY1 hk, cY1 hi]
  --> ⊢ … - (… - (… - (… - ((dot T.M) (Y2 T l k)) (Y2 T j i)))) = (if j = l then 1 else 0) * ((dot T.M) ((ann i) (Ψ T))) ((ann k) (Ψ T)) - (if l = i then 1 else 0) * ((dot T.M) ((ann j) (Ψ T))) ((ann k) (Ψ T)) + (if j = k then 1 else 0) * ((dot T.M) (Y1 T l)) (Y1 T i) - (if i = k then 1 else 0) * ((dot T.M) (Y1 T l)) (Y1 T j) + ((dot T.M) (Y2 T l k)) (Y2 T j i)
  ring
theorem Ψ_mem (h : ∀ a b i j, T.t a b i j ≠ 0 → a % 2 + b % 2 = i % 2 + j % 2) : Ψ T ∈ sector T.M (· % 2) 9 8 := by
  have p : Φ ∈ sector T.M (· % 2) 9 8 := basis_mem ⟨range_mono T.big, by decide, by decide, by decide⟩
  simp only [Ψ, X1, X2, X3, one, map_sum, map_smul]
  --> ⊢ Φ + (1 / 2) • ∑ x ∈ Ico 17 T.M, ∑ x_1 ∈ Ico 17 T.M, (1 / 2) • ∑ x_2 ∈ range 17, ∑ x_3 ∈ range 17, T.t x x_1 x_2 x_3 • (cre x) ((cre x_1) ((ann x_2) ((ann x_3) Φ))) ∈ sector T.M (fun x => x % 2) 9 8
  refine add_mem p (Submodule.smul_mem _ _ (sum_mem fun a ha => sum_mem fun b hb => Submodule.smul_mem _ _ (sum_mem fun i hi => sum_mem fun j hj => ?_)))
  --> a : ℕ;  ha : a ∈ Ico 17 T.M;  b : ℕ;  hb : b ∈ Ico 17 T.M;  i : ℕ;  hi : i ∈ range 17;  j : ℕ
  --> hj : j ∈ range 17
  --> ⊢ T.t a b i j • (cre a) ((cre b) ((ann i) ((ann j) Φ))) ∈ sector T.M (fun x => x % 2) 9 8
  by_cases z : T.t a b i j = 0
  --> z : T.t a b i j = 0
  · simp [z]
  --> z : ¬T.t a b i j = 0
  have key (i j) (hi : i ∈ range 17) (e : a % 2 = i % 2) (f : b % 2 = j % 2) :
      cre a (cre b (ann i (ann j Φ))) ∈ sector T.M (· % 2) 9 8 := by
    rw [cre_ann' b, if_neg (by grind), zero_sub, map_neg]
    --> ⊢ -(cre a) ((ann i) ((cre b) ((ann j) Φ))) ∈ sector T.M (fun x => x % 2) 9 8
    exact neg_mem (excite_mem (excite_mem p (mem_Ico.1 hb).2 f) (mem_Ico.1 ha).2 e)
  have := h _ _ _ _ z
  --> this : a % 2 + b % 2 = i % 2 + j % 2
  refine Submodule.smul_mem _ _ ?_
  --> ⊢ (cre a) ((cre b) ((ann i) ((ann j) Φ))) ∈ sector T.M (fun x => x % 2) 9 8
  by_cases e : a % 2 = i % 2
  --> e : a % 2 = i % 2
  · exact key i j hi e (by omega)
  --> e : ¬a % 2 = i % 2
  · rw [ann_ann, map_neg, map_neg]; /-> ⊢ -(cre a) ((cre b) ((ann j) ((ann i) Φ))) ∈ sector T.M (fun x => x % 2) 9 8 -/ exact neg_mem (key j i hj (by omega) (by omega))
end W.Cid
end
end

-- Module Upper
def Upper.Facts : Prop :=
  (((17 : ℕ) ≤ Numerics.«uM») ∧ (((Numerics.«ka» (0 : ℕ)) = (-(1 : ℝ))) ∧ (((Numerics.«ka» (1 : ℕ)) = (1 : ℝ)) ∧ (((Numerics.«kd» (1 : ℕ)) = (0 : ℝ)) ∧ (((0 : ℝ) < Numerics.«uN») ∧ (∀ «i» : ℕ, «i» < (Numerics.«u_n») → ((0 : ℝ) < (Numerics.«u_W» «i» «i»)))))))) ∧
  True
section
noncomputable section
namespace W
open QM Finset Numerics Real QM.CI Cid

def amp (F : Upper.Facts) : Amp := ⟨uM, ut, F.1.1,
  fun a b i j => by rw [ut, ut, usg_swap a b, tri_comm a b, add_comm (uch a)]; /-> ⊢ (if (uch b + uch a) % 6 = (uch i + uch j) % 6 then -usg b a * usg i j * utd (tri b a) (tri i j) else 0) = -if (uch b + uch a) % 6 = (uch i + uch j) % 6 then usg b a * usg i j * utd (tri b a) (tri i j) else 0 -/ split_ifs <;> ring,
  fun a b i j => by rw [ut, ut, usg_swap i j, tri_comm i j, add_comm (uch i)]; /-> ⊢ (if (uch a + uch b) % 6 = (uch j + uch i) % 6 then usg a b * -usg j i * utd (tri a b) (tri j i) else 0) = -if (uch a + uch b) % 6 = (uch j + uch i) % 6 then usg a b * usg j i * utd (tri a b) (tri j i) else 0 -/ split_ifs <;> ring⟩
theorem ut_ne {a b i j} (h : ut a b i j ≠ 0) : (uch a + uch b) % 6 = (uch i + uch j) % 6 := by
  by_contra g; /-> g : ¬(uch a + uch b) % 6 = (uch i + uch j) % 6  ⊢ False -/ exact h (if_neg g)
theorem ut_zero {a b i j c d k l} (h : ¬((uch a + uch b) % 6 = (uch i + uch j) % 6 ∧ (uch c + uch d) % 6 = (uch k + uch l) % 6)) :
    ut a b i j * ut c d k l = 0 := by
  by_contra g; /-> g : ¬ut a b i j * ut c d k l = 0  ⊢ False -/ exact h ⟨ut_ne (left_ne_zero_of_mul g), ut_ne (right_ne_zero_of_mul g)⟩
theorem sum_anti (n) (g D : ℕ → ℕ → ℝ) (h : ∀ a b, D a b = -D b a) :
    ∑ a ∈ range n, ∑ b ∈ range n, g a b * D a b = ∑ a ∈ range n, ∑ b ∈ range a, (g a b - g b a) * D a b := by
  rw [sum_strict]; refine sum_congr rfl fun a _ => ?_
  rw [show D a a = 0 by linarith [h a a], mul_zero, add_zero]
  exact sum_congr rfl fun b _ => by rw [h b a]; ring
theorem dl_eq (a b : ℕ) : (if a = b then (1 : ℝ) else 0) = dl a b := rfl
section
variable {T : Amp} (hM : T.M = uM) (ht : T.t = ut)
include hM ht
theorem sumV (f : ℕ → ℝ) : ∑ a ∈ Ico 17 T.M, f a = ∑ a ∈ range uV, f (17 + a) := by rw [hM]; /-> ⊢ ∑ a ∈ Ico 17 uM, f a = ∑ a ∈ range uV, f (17 + a) -/ exact sum_Ico_eq_sum_range ..
theorem e22 (a b c d) : dot T.M (X2 T a b) (X2 T c d) = u22 a b c d := by
  rw [d22, sum_anti _ _ _ (T.ij c d), u22]; split_ifs with h
  --> h : (uch a + uch b) % 6 = (uch c + uch d) % 6
  --> ⊢ 1 / 2 * ∑ a_1 ∈ range 17, ∑ b_1 ∈ range a_1, (T.t a b a_1 b_1 - T.t a b b_1 a_1) * T.t c d a_1 b_1 = ∑ i ∈ range 17, ∑ j ∈ range i, ut a b i j * ut c d i j
  · simp only [mul_sum]; refine sum_congr rfl fun i _ => sum_congr rfl fun j _ => ?_; rw [T.ij a b j i, ht]; /-> i : ℕ;  x✝¹ : i ∈ range 17;  j : ℕ;  x✝ : j ∈ range i  ⊢ 1 / 2 * ((ut a b i j - -ut a b i j) * ut c d i j) = ut a b i j * ut c d i j -/ ring
  --> h : ¬(uch a + uch b) % 6 = (uch c + uch d) % 6
  --> ⊢ 1 / 2 * ∑ a_1 ∈ range 17, ∑ b_1 ∈ range a_1, (T.t a b a_1 b_1 - T.t a b b_1 a_1) * T.t c d a_1 b_1 = 0
  · rw [sum_eq_zero fun i _ => sum_eq_zero fun j _ => by rw [ht, sub_mul, ut_zero (by omega), ut_zero (by omega), sub_zero], mul_zero]
theorem e11 (a c) : dot T.M (X1 T a) (X1 T c) = u11 a c := by simp only [d11, e22 hM ht, sumV hM ht, u11]
theorem eN : dot T.M (Ψ T) (Ψ T) = uN := by simp only [dΨ, e11 hM ht, sumV hM ht, uN]
theorem eZZ (a i c k) : dot T.M (Z T a i) (Z T c k) = uZZ a i c k := by
  rw [dZZ, sumV hM ht, uZZ, ht]; split_ifs with h
  --> h : (uch a + uch k) % 6 = (uch c + uch i) % 6
  --> ⊢ ∑ a_1 ∈ range uV, ∑ j ∈ range 17, ut a (17 + a_1) i j * ut c (17 + a_1) k j = ∑ a_1 ∈ range uV, ∑ j ∈ range 17, ut a (17 + a_1) i j * ut c (17 + a_1) k j
  · rfl
  --> h : ¬(uch a + uch k) % 6 = (uch c + uch i) % 6
  --> ⊢ ∑ a_1 ∈ range uV, ∑ j ∈ range 17, ut a (17 + a_1) i j * ut c (17 + a_1) k j = 0
  · exact sum_eq_zero fun i _ => sum_eq_zero fun j _ => ut_zero (by omega)
theorem eY1 {i k} (h : k ∈ range 17) : dot T.M (Y1 T i) (Y1 T k) = uY1 i k := by
  simp only [dY1 h, eZZ hM ht, sumV hM ht, uY1]
theorem eY2 {i j k l} (h : k ∈ range 17) (hl : l ∈ range 17) : dot T.M (Y2 T i j) (Y2 T k l) = uY2 i j k l := by
  simp only [dY2 h hl, sumV hM ht, uY2, ht]; split_ifs with h
  --> h : (uch i + uch j) % 6 = (uch k + uch l) % 6
  --> ⊢ 1 / 2 * ∑ a ∈ range uV, ∑ a_1 ∈ range uV, ut (17 + a) (17 + a_1) i j * ut (17 + a) (17 + a_1) k l = 1 / 2 * ∑ a ∈ range uV, ∑ a_1 ∈ range uV, ut (17 + a) (17 + a_1) i j * ut (17 + a) (17 + a_1) k l
  · rfl
  --> h : ¬(uch i + uch j) % 6 = (uch k + uch l) % 6
  --> ⊢ 1 / 2 * ∑ a ∈ range uV, ∑ a_1 ∈ range uV, ut (17 + a) (17 + a_1) i j * ut (17 + a) (17 + a_1) k l = 0
  · rw [sum_eq_zero fun i _ => sum_eq_zero fun j _ => ut_zero (by omega), mul_zero]
theorem eD1 {p q} (hp : p < uM) (hq : q < uM) : dot T.M (ann p (Ψ T)) (ann q (Ψ T)) = uD1 p q := by
  have o {p} (h : p < 17) := mem_range.2 h
  --> o : ∀ {p : ℕ}, p < 17 → p ∈ range 17
  have v {p} (h : ¬p < 17) (g : p < uM) : p ∈ Ico 17 T.M := mem_Ico.2 (by omega)
  unfold uD1; split_ifs with a b b
  --> a : p < 17;  b : q < 17  ⊢ ((dot T.M) ((ann p) (Ψ T))) ((ann q) (Ψ T)) = dl p q * uN - uY1 q p
  · rw [Cid.flip (o a) (o b), cΨ (o a), cΨ (o b), eN hM ht, eY1 hM ht (o a)]; /-> ⊢ (if p = q then 1 else 0) * uN - uY1 q p = dl p q * uN - uY1 q p -/ rfl
  --> a : p < 17;  b : ¬q < 17  ⊢ ((dot T.M) ((ann p) (Ψ T))) ((ann q) (Ψ T)) = 0
  · rw [dot_comm, aΨ (v b hq), vo (o a)]
  --> a : ¬p < 17;  b : q < 17  ⊢ ((dot T.M) ((ann p) (Ψ T))) ((ann q) (Ψ T)) = 0
  · rw [aΨ (v a hp), vo (o b)]
  --> a : ¬p < 17;  b : ¬q < 17  ⊢ ((dot T.M) ((ann p) (Ψ T))) ((ann q) (Ψ T)) = u11 p q
  · rw [aΨ (v a hp), aΨ (v b hq), e11 hM ht]
theorem eD2 {p q r s} (hp : p < uM) (hq : q ≤ p) (hr : r < p) (hs : s < q) :
    dot T.M (ann r (ann p (Ψ T))) (ann s (ann q (Ψ T))) = uD2 p r q s := by
  have o (p) (h : p < 17 := by omega) := mem_range.2 h
  --> o : ∀ (p : ℕ), autoParam (p < 17) eD2._auto_1_1 → p ∈ range 17
  have v (p) (h : 17 ≤ p ∧ p < T.M := by omega) : p ∈ Ico 17 T.M := mem_Ico.2 h
  unfold uD2; split_ifs
  --> h✝ : p < 17
  --> ⊢ … = dl r s * uD1 p q - dl s p * uD1 r q + dl r q * uY1 s p - dl p q * uY1 s r + uY2 s q r p
  · rw [oooo (o p) (o r) (o q) (o s), eD1 hM ht hp (by omega), eD1 hM ht (by omega) (by omega), eY1 hM ht (o p), eY1 hM ht (o r),
      eY2 hM ht (o r) (o p)]; /-> ⊢ (if r = s then 1 else 0) * uD1 p q - (if s = p then 1 else 0) * uD1 r q + (if r = q then 1 else 0) * uY1 s p - (if p = q then 1 else 0) * uY1 s r + uY2 s q r p = … -/ rfl
  --> h✝² : ¬p < 17;  h✝¹ : r < 17;  h✝ : q < 17
  --> ⊢ ((dot T.M) ((ann r) ((ann p) (Ψ T)))) ((ann s) ((ann q) (Ψ T))) = 0
  · rw [aΨ (v p), vooo (o r) (o q) (o s)]
  --> h✝³ : ¬p < 17;  h✝² : r < 17;  h✝¹ : ¬q < 17;  h✝ : s < 17
  --> ⊢ ((dot T.M) ((ann r) ((ann p) (Ψ T)))) ((ann s) ((ann q) (Ψ T))) = dl r s * u11 p q - uZZ p s q r
  · rw [aΨ (v p), aΨ (v q), vovo (o r) (o s), e11 hM ht, eZZ hM ht]; /-> ⊢ (if r = s then 1 else 0) * u11 p q - uZZ p s q r = dl r s * u11 p q - uZZ p s q r -/ rfl
  --> h✝³ : ¬p < 17;  h✝² : r < 17;  h✝¹ : ¬q < 17;  h✝ : ¬s < 17
  --> ⊢ ((dot T.M) ((ann r) ((ann p) (Ψ T)))) ((ann s) ((ann q) (Ψ T))) = 0
  · rw [aΨ (v p), aΨ (v q), aX1 (v s), dot_comm, vvvo (o r)]
  --> h✝² : ¬p < 17;  h✝¹ : ¬r < 17;  h✝ : q < 17
  --> ⊢ ((dot T.M) ((ann r) ((ann p) (Ψ T)))) ((ann s) ((ann q) (Ψ T))) = ut p r s q
  · rw [aΨ (v p), aX1 (v r), vvoo (o q) (o s), ht]
  --> h✝³ : ¬p < 17;  h✝² : ¬r < 17;  h✝¹ : ¬q < 17;  h✝ : s < 17
  --> ⊢ ((dot T.M) ((ann r) ((ann p) (Ψ T)))) ((ann s) ((ann q) (Ψ T))) = 0
  · rw [aΨ (v p), aΨ (v q), aX1 (v r), vvvo (o s)]
  --> h✝³ : ¬p < 17;  h✝² : ¬r < 17;  h✝¹ : ¬q < 17;  h✝ : ¬s < 17
  --> ⊢ ((dot T.M) ((ann r) ((ann p) (Ψ T)))) ((ann s) ((ann q) (Ψ T))) = u22 p r q s
  · rw [aΨ (v p), aΨ (v q), aX1 (v r), aX1 (v s), e22 hM ht]
theorem eE2 : (∑ p ∈ range uM, ∑ q ∈ range uM, ∑ r ∈ range uM, ∑ s ∈ range uM,
    ugs p q r s * dot T.M (ann r (ann p (Ψ T))) (ann s (ann q (Ψ T)))) / 2 = uE2 := by
  obtain ⟨D, hD⟩ : ∃ D : ℕ → ℕ → ℕ → ℕ → ℝ, ∀ p r q s, dot T.M (ann r (ann p (Ψ T))) (ann s (ann q (Ψ T))) = D p r q s := ⟨_, fun _ _ _ _ => rfl⟩
  have d1 (p r q s) : D p r q s = -D p r s q := by rw [← hD, ← hD, ann_ann s, map_neg]
  have d2 (p r q s) : D p r q s = D q s p r := by rw [← hD, ← hD, dot_comm]
  have d3 (p r q s) : D p r q s = -D r p q s := by rw [d2, d1, d2]
  have g1 (p q r s) : ugs p q r s = ugs r s p q := by simp only [ugs, u_g, and_comm, add_comm]
  have g2 (p q r s) : ugs p q r s = ugs q p s r := by simp only [ugs, u_g, eq_comm, tri_comm]
  have : ∑ p ∈ range uM, ∑ q ∈ range uM, ∑ r ∈ range uM, ∑ s ∈ range uM, ugs p q r s * D p r q s =
      2 * ∑ p ∈ range uM, ∑ q ∈ range uM, ∑ r ∈ range p, ∑ s ∈ range q, (ugs p q r s - ugs p s r q) * D p r q s := by
    rw [sum_congr rfl fun p _ => sum_comm]
    --> ⊢ ∑ p ∈ range uM, ∑ y ∈ range uM, ∑ x ∈ range uM, ∑ s ∈ range uM, ugs p x y s * D p y x s = …
    simp only [fun p r => sum_anti uM (fun q s => ugs p q r s) _ (d1 p r)]
    --> ⊢ ∑ x ∈ range uM, ∑ x_1 ∈ range uM, ∑ a ∈ range uM, ∑ b ∈ range a, (ugs x a x_1 b - ugs x b x_1 a) * D x x_1 a b = …
    rw [sum_strict, mul_sum]; refine sum_congr rfl fun p _ => ?_
    --> p : ℕ;  x✝ : p ∈ range uM
    --> ⊢ ∑ b ∈ range p, (∑ a ∈ range uM, ∑ b_1 ∈ range a, (ugs p a b b_1 - ugs p b_1 b a) * D p b a b_1 + ∑ a ∈ range uM, ∑ b_1 ∈ range a, (ugs b a p b_1 - ugs b b_1 p a) * D b p a b_1) + ∑ a ∈ range uM, ∑ b ∈ range a, (ugs p a p b - ugs p b p a) * D p p a b = 2 * …
    have z (q s) : D p p q s = 0 := by linarith [d3 p p q s]
    simp only [z, mul_zero, sum_const_zero, add_zero]
    --> ⊢ ∑ b ∈ range p, (∑ a ∈ range uM, ∑ b_1 ∈ range a, (ugs p a b b_1 - ugs p b_1 b a) * D p b a b_1 + ∑ a ∈ range uM, ∑ b_1 ∈ range a, (ugs b a p b_1 - ugs b b_1 p a) * D b p a b_1) = 2 * ∑ q ∈ range uM, ∑ r ∈ range p, ∑ s ∈ range q, (ugs p q r s - ugs p s r q) * D p r q s
    conv_rhs => rw [sum_comm]
    --> ⊢ … = 2 * ∑ y ∈ range p, ∑ x ∈ range uM, ∑ s ∈ range x, (ugs p x y s - ugs p s y x) * D p y x s
    simp only [← sum_add_distrib, mul_sum]
    --> ⊢ ∑ x ∈ range p, ∑ x_1 ∈ range uM, ∑ x_2 ∈ range x_1, ((ugs p x_1 x x_2 - ugs p x_2 x x_1) * D p x x_1 x_2 + (ugs x x_1 p x_2 - ugs x x_2 p x_1) * D x p x_1 x_2) = ∑ x ∈ range p, ∑ x_1 ∈ range uM, ∑ i ∈ range x_1, 2 * ((ugs p x_1 x i - ugs p i x x_1) * D p x x_1 i)
    refine sum_congr rfl fun r _ => ?_
    --> r : ℕ;  x✝ : r ∈ range p
    --> ⊢ ∑ x ∈ range uM, ∑ x_1 ∈ range x, ((ugs p x r x_1 - ugs p x_1 r x) * D p r x x_1 + (ugs r x p x_1 - ugs r x_1 p x) * D r p x x_1) = ∑ x ∈ range uM, ∑ i ∈ range x, 2 * ((ugs p x r i - ugs p i r x) * D p r x i)
    sc; sc; rw [d3 r p, g1 r, g1 r]; /-> x✝² : x✝³ ∈ range uM;  x✝ : x✝¹ ∈ range x✝³  ⊢ (ugs p x✝³ r x✝¹ - ugs p x✝¹ r x✝³) * D p r x✝³ x✝¹ + (ugs p x✝¹ r x✝³ - ugs p x✝³ r x✝¹) * -D p r x✝³ x✝¹ = 2 * ((ugs p x✝³ r x✝¹ - ugs p x✝¹ r x✝³) * D p r x✝³ x✝¹) -/ ring
  simp only [hD]
  --> ⊢ (∑ x ∈ range uM, ∑ x_1 ∈ range uM, ∑ x_2 ∈ range uM, ∑ x_3 ∈ range uM, ugs x x_1 x_2 x_3 * D x x_2 x_1 x_3) / 2 = uE2
  rw [this, mul_div_cancel_left₀ _ two_ne_zero, sum_half]
  --> ⊢ ∑ a ∈ range uM, ∑ b ∈ range (a + 1), hw a b * (∑ r ∈ range a, ∑ s ∈ range b, (ugs a b r s - ugs a s r b) * D a r b s + ∑ r ∈ range b, ∑ s ∈ range a, (ugs b a r s - ugs b s r a) * D b r a s) = uE2
  refine sum_congr rfl fun p hp => sum_congr rfl fun q hq => ?_
  --> p : ℕ;  hp : p ∈ range uM;  q : ℕ;  hq : q ∈ range (p + 1)
  --> ⊢ hw p q * (∑ r ∈ range p, ∑ s ∈ range q, (ugs p q r s - ugs p s r q) * D p r q s + ∑ r ∈ range q, ∑ s ∈ range p, (ugs q p r s - ugs q s r p) * D q r p s) = hw p q * (2 * uE0 p q)
  have l : q ≤ p := by grind
  have e : uE0 p q = ∑ r ∈ range p, ∑ s ∈ range q, (ugs p q r s - ugs p s r q) * D p r q s :=
    (if_pos l).trans (sum_congr rfl fun r hr => sum_congr rfl fun s hs => by
      --> r : ℕ;  hr : r ∈ range p;  s : ℕ;  hs : s ∈ range q
      --> ⊢ (ugs p q r s - ugs p s r q) * uD2 p r q s = (ugs p q r s - ugs p s r q) * D p r q s
      rw [← hD, eD2 hM ht (mem_range.1 hp) l (mem_range.1 hr) (mem_range.1 hs)])
  rw [e, two_mul]; congr 2; rw [sum_comm]
  --> ⊢ ∑ y ∈ range p, ∑ x ∈ range q, (ugs q p x y - ugs q y x p) * D q x p y = …
  refine sum_congr rfl fun r hr => sum_congr rfl fun s hs => ?_
  --> r : ℕ;  hr : r ∈ range p;  s : ℕ;  hs : s ∈ range q
  --> ⊢ (ugs q p s r - ugs q r s p) * D q s p r = (ugs p q r s - ugs p s r q) * D p r q s
  rw [d2, g2 q p, g2 q r, g1 r]
end

def uv (y : Space) : ℝ := ∑ A ∈ range 4, nq A / ulam * KG 1 (y - nuc A)
theorem uv_slow : Slow uv := .sum _ fun A _ => (slow_KG' 1 _).const_mul _
def SysU : Particles 17 := ⟨fun _ => 1,
  fun x => enn / ulam + ∑ i, uv (x i) + ∑ i, ∑ j ∈ Iio i, KG 0 (x i - x j) / ulam, Pauli 9⟩
theorem sysU_w : Weight SysU.potential :=
  (((Slow.const _).add (.sum _ fun i _ => uv_slow.comp (A := fun x : Config 17 => x i) (by fun_prop))).add
    (.sum _ fun i _ => .sum _ fun j _ => (slow_KG2 0 i j).div_const _)).weight
theorem ulam_pos (K : Ker.Facts) : 0 < ulam := by have := kd_nn K (k := 0) (by omega); unfold ulam; /-> this : 0 ≤ kd 0  ⊢ 0 < 1 + 136 * kd 0 -/ positivity
theorem sys_le (K : Ker.Facts) (F : Upper.Facts) {ψ : Config 17 → ℝ} (h : Test ψ) : Sys.energy ψ ≤ ulam * SysU.energy ψ := by
  obtain ⟨-, a0, a1, d1, -⟩ := F.1
  --> a0 : ka 0 = -1;  a1 : ka 1 = 1;  d1 : kd 1 = 0
  have l := ulam_pos K
  --> l : 0 < ulam
  have w1 := sys_reg.weight
  --> w1 : Weight Sys.potential
  have w2 := sysU_w
  --> w2 : Weight SysU.potential
  have P : ∫ x, Sys.potential x * ψ x ^ 2 ≤ ∫ x, (ulam * (SysU.potential x * ψ x ^ 2) +
      kd 0 * ∑ i, ∑ j ∈ Iio i, 1 / ‖x i - x j‖ ^ 2 * ψ x ^ 2) := by
    refine integral_mono_ae (by fun_prop) (by fun_prop) ?_
    --> ⊢ (fun x => Sys.potential x * ψ x ^ 2) ≤ᵐ[volume] fun x => …
    filter_upwards [ae_distinct, ae_all_iff.2 fun i : Fin 17 => ae_all_iff.2 fun A => ae_particle (volume.ae_ne (nuc A)) i] with x hx hn
    --> x : Fin 17 → Space;  hx : ∀ (i j : Fin 17), i ≠ j → x i ≠ x j
    --> hn : ∀ (i : Fin 17) (i_1 : ℕ), x i ≠ nuc i_1  ⊢ Sys.potential x * ψ x ^ 2 ≤ …
    simp only [← sum_mul, ← mul_assoc, ← add_mul]
    --> ⊢ Sys.potential x * ψ x ^ 2 ≤ (ulam * SysU.potential x + kd 0 * ∑ i, ∑ i_1 < i, 1 / ‖x i - x i_1‖ ^ 2) * ψ x ^ 2
    refine mul_le_mul_of_nonneg_right ?_ (sq_nonneg _)
    --> ⊢ Sys.potential x ≤ ulam * SysU.potential x + kd 0 * ∑ i, ∑ i_1 < i, 1 / ‖x i - x i_1‖ ^ 2
    simp only [sys_pot, SysU, uv, mul_add, mul_sum, ← mul_assoc, mul_div_cancel₀ _ l.ne', add_assoc, ← sum_add_distrib]
    --> ⊢ enn + ∑ i, (∑ j < i, yu (x i - x j) - ∑ A ∈ range 4, nq A * yu (x i - nuc A)) ≤ enn + ∑ x_1, (∑ x_2 ∈ range 4, nq x_2 * KG 1 (x x_1 - nuc x_2) + ∑ x_2 < x_1, (KG 0 (x x_1 - x x_2) + kd 0 * (1 / ‖x x_1 - x x_2‖ ^ 2)))
    refine add_le_add le_rfl (sum_le_sum fun i _ => ?_)
    --> i : Fin 17;  x✝ : i ∈ univ
    --> ⊢ ∑ j < i, yu (x i - x j) - … ≤ ∑ x_1 ∈ range 4, nq x_1 * KG 1 (x i - nuc x_1) + ∑ x_1 < i, (KG 0 (x i - x x_1) + kd 0 * (1 / ‖x i - x x_1‖ ^ 2))
    rw [sub_eq_neg_add, ← sum_neg_distrib]
    --> ⊢ ∑ x_1 ∈ range 4, -(nq x_1 * yu (x i - nuc x_1)) + ∑ j < i, yu (x i - x j) ≤ …
    refine add_le_add (sum_le_sum fun A _ => ?_) (sum_le_sum fun j hj => ?_)
    --> A : ℕ;  x✝ : A ∈ range 4  ⊢ -(nq A * yu (x i - nuc A)) ≤ nq A * KG 1 (x i - nuc A)
    · have := kf_nn K (k := 1) (by omega) (sq_pos_ne (hn i A))
      --> this : 0 ≤ kf 1 (‖x i - nuc A‖ ^ 2)
      rw [kf_space K _ (by omega), a1, d1] at this; /-> this : 0 ≤ 1 * yu (x i - nuc A) + 0 * (1 / ‖x i - nuc A‖ ^ 2) + KG 1 (x i - nuc A) -/ nlinarith [nq_pos A]
    --> j : Fin 17;  hj : j ∈ Iio i  ⊢ yu (x i - x j) ≤ KG 0 (x i - x j) + kd 0 * (1 / ‖x i - x j‖ ^ 2)
    · have := kf_nn K (k := 0) (by omega) (sq_pos_ne (hx i j (mem_Iio.1 hj).ne'))
      --> this : 0 ≤ kf 0 (‖x i - x j‖ ^ 2)
      rw [kf_space K _ (by omega), a0] at this; /-> this : 0 ≤ -1 * yu (x i - x j) + kd 0 * (1 / ‖x i - x j‖ ^ 2) + KG 0 (x i - x j) -/ linarith
  rw [integral_add (by fun_prop) (by fun_prop), integral_const_mul, integral_const_mul] at P
  --> P : … ≤ (ulam * ∫ (a : Fin 17 → Space), SysU.potential a * ψ a ^ 2) + kd 0 * ∫ (a : Fin 17 → Space), ∑ i, ∑ j < i, 1 / ‖a i - a j‖ ^ 2 * ψ a ^ 2
  simp (disch := fun_prop) only [integral_finsetSum] at P
  --> P : … ≤ … + kd 0 * ∑ x, ∑ i < x, ∫ (a : Fin 17 → Space), 1 / ‖a x - a i‖ ^ 2 * ψ a ^ 2
  have Q : ∑ i : Fin 17, ∑ j ∈ Iio i, ∫ x, 1 / ‖x i - x j‖ ^ 2 * ψ x ^ 2 ≤ 136 * ∑ i, (∫ x, gradSqOf i ψ x) / (2 * 1) := by
    rw [mul_sum]; refine sum_le_sum fun i _ => (sum_le_sum fun j hj => hardy_pair h (mem_Iio.1 hj).ne').trans ?_
    --> i : Fin 17;  x✝ : i ∈ univ
    --> ⊢ ∑ i_1 < i, 4 * ∫ (x : Config 17), gradSqOf i ψ x ≤ 136 * ((∫ (x : Config 17), gradSqOf i ψ x) / (2 * 1))
    have : (i.val : ℝ) ≤ 17 := by exact_mod_cast i.2.le
    rw [sum_const, Fin.card_Iio, nsmul_eq_mul]; /-> ⊢ ↑↑i * (4 * ∫ (x : Config 17), gradSqOf i ψ x) ≤ 136 * ((∫ (x : Config 17), gradSqOf i ψ x) / (2 * 1)) -/ nlinarith [Energy.gradient_nonneg i ψ]
  have R := mul_le_mul_of_nonneg_left Q (kd_nn K (k := 0) (by omega))
  --> R : kd 0 * ∑ i, ∑ j < i, ∫ (x : Config 17), 1 / ‖x i - x j‖ ^ 2 * ψ x ^ 2 ≤ kd 0 * (136 * ∑ i, (∫ (x : Config 17), gradSqOf i ψ x) / (2 * 1))
  rw [energy_eq w1 h.trial, energy_eq w2 h.trial]
  --> ⊢ ∑ i, (∫ (x : Config 17), gradSqOf i ψ x) / (2 * Sys.mass i) + ∫ (x : Fin 17 → Space), Sys.potential x * ψ x ^ 2 ≤ ulam * (∑ i, (∫ (x : Config 17), gradSqOf i ψ x) / (2 * SysU.mass i) + ∫ (x : Fin 17 → Space), SysU.potential x * ψ x ^ 2)
  simp only [show ∀ i, Sys.mass i = 1 from fun _ => rfl, show ∀ i, SysU.mass i = 1 from fun _ => rfl]
  --> ⊢ ∑ x, (∫ (x_1 : Config 17), gradSqOf x ψ x_1) / (2 * 1) + … ≤ ulam * (∑ x, (∫ (x_1 : Config 17), gradSqOf x ψ x_1) / (2 * 1) + …)
  unfold ulam at P ⊢; /-> P : … ≤ ((1 + 136 * kd 0) * …) + …  ⊢ … ≤ (1 + 136 * kd 0) * … -/ linarith
theorem upper (B : Base.Facts) (K : Ker.Facts) (E : EriU.Facts) (F : Upper.Facts) : quantity ≤ uE := by
  obtain ⟨-, -, -, -, N0, pos⟩ := F.1
  --> N0 : 0 < uN;  pos : ∀ i < u_n, 0 < u_W i i
  have l := ulam_pos K
  --> l : 0 < ulam
  have A : AtLeast SysU (quantity / ulam) := fun ψ h p => by
    --> ψ : (Fin 17 → Space) → ℝ;  h : Test ψ;  p : SysU.Allowed ψ
    --> ⊢ quantity / ulam * ∫ (x : Fin 17 → Space), ψ x ^ 2 ≤ SysU.energy ψ
    rw [div_mul_eq_mul_div, div_le_iff₀' l]
    --> ⊢ quantity * ∫ (x : Fin 17 → Space), ψ x ^ 2 ≤ ulam * SysU.energy ψ
    exact (sys_reg.le_groundEnergy_iff.1 le_rfl ψ h p).trans (sys_le K F h)
  have O := orbitals_of_gramSchmidt (M := u_K) (n := u_n) (U := u_U) (fun p _ => u_χ_trial p) u_S u_C0 u_W (fun p _ q _ => u_S_eq p q)
    (fun j _ i _ => by rw [u_W]; rfl) (fun i p => by rw [u_U]) pos
  --> O : Orbitals u_n (combine u_K u_χ u_U)
  have O2 : Orbitals u_n u_φ := ⟨fun i _ => u_φ_trial i, fun i hi j hj =>
    (O.overlap (u_n - 1 - i) (by omega) (u_n - 1 - j) (by omega)).trans (if_congr (by omega) rfl rfl)⟩
  have S : CI.SpinOrbitals uM (· % 2) fun p => u_φ (p / 2) := .interleave (φ := fun _ => u_φ) fun _ _ => O2
  have m : Ψ (amp F) ∈ sector uM (· % 2) 9 8 := Ψ_mem (T := amp F) fun a b i j h => by have := ut_ne h; unfold uch at this; /-> a b i j : ℕ;  h : (amp F).t a b i j ≠ 0;  this : (a % 2 + 3 * upar (a / 2) + (b % 2 + 3 * upar (b / 2))) % 6 = (i % 2 + 3 * upar (i / 2) + (j % 2 + 3 * upar (j / 2))) % 6  ⊢ a % 2 + b % 2 = i % 2 + j % 2 -/ omega
  have El := elements_form (S := SysU) (fun _ => rfl) (c := enn / ulam) (v := uv) (w := fun y z => KG 0 (y - z) / ulam)
    ⟨fun _ => rfl, fun y z => by rw [KG_comm], uv_slow.weight, fun n i j => ((slow_KG2 0 i j).div_const _).weight⟩
  --> El : Elements (form SysU) (enn / ulam) (form₁ uv) fun ρ σ => ∫ (y : Space) (z : Space), ρ y * σ z * (KG 0 (y - z) / ulam)
  have H := A.admits sysU_w ((smoothable_pauli 9).admits (trial_wave (up := 9) (v := Ψ (amp F)) S) pauli_wave)
  --> H : quantity / ulam * ∫ (x : Config 17), wave 17 9 uM (fun x => x % 2) (fun p => u_φ (p / 2)) (Ψ (amp F)) x ^ 2 ≤ SysU.energy (wave 17 9 uM (fun x => x % 2) (fun p => u_φ (p / 2)) (Ψ (amp F)))
  have n : dot uM (Ψ (amp F)) (Ψ (amp F)) = uN := eN (T := amp F) rfl rfl
  simp only [sq] at H
  --> H : quantity / ulam * ∫ (x : Config 17), … * wave 17 9 uM (fun x => x % 2) (fun p => u_φ (p / 2)) (Ψ (amp F)) x ≤ …
  rw [← form_self, element_wave El S (down := 8) rfl m m, overlap_wave S (down := 8) rfl m m, CI.element, n] at H
  have h0 (a b) : form₁ uv (u_χ a) (u_χ b) = uh0 a b := by
    rw [form_split uv_slow.weight (u_χ_trial a) (u_χ_trial b), uh0]; congr 1
    --> ⊢ kn2 (u_χ a) (u_χ b) = gkin (u_a a) (u_a b) (u_r a b)
    · simp only [u_χ, kn2_gs (u_a_pos a) (u_a_pos b), u_P, pt_ds, u_r]
    --> ⊢ ipv uv (u_χ a) (u_χ b) = ∑ A ∈ range 4, nq A / ulam * kmat 1 A (u_a a) (u_x a) (u_y a) (u_z a) (u_a b) (u_x b) (u_y b) (u_z b)
    · simp only [← kmat_eq 1 _ (u_a_pos a) (u_a_pos b)]
      --> ⊢ ipv uv (u_χ a) (u_χ b) = ∑ x ∈ range 4, nq x / ulam * ipv (fun x_1 => KG 1 (x_1 - nuc x)) (gs (u_a a) (pt (u_x a) (u_y a) (u_z a))) (gs (u_a b) (pt (u_x b) (u_y b) (u_z b)))
      exact Calculus.integral_sum_mul _ _ fun A _ => ((trial_mul (u_χ_trial a) (u_χ_trial b)).rapid.slow_mul (slow_KG' 1 _)).integrable
  have H' : quantity / ulam * uN ≤ enn / ulam * uN + uE1 + uE2 / ulam := by
    refine H.trans_eq ?_
    congr 1
    --> ⊢ enn / ulam * uN + ∑ p ∈ range uM, ∑ q ∈ range uM, (if p % 2 = q % 2 then form₁ uv (u_φ (p / 2)) (u_φ (q / 2)) else 0) * ((dot uM) ((ann p) (Ψ (amp F)))) ((ann q) (Ψ (amp F))) = enn / ulam * uN + uE1
    · congr 1; refine sum_congr rfl fun p hp => sum_congr rfl fun q hq => ?_
      --> p : ℕ;  hp : p ∈ range uM;  q : ℕ;  hq : q ∈ range uM  ⊢ … = uh p q * uD1 p q
      rw [← eD1 (T := amp F) rfl rfl (mem_range.1 hp) (mem_range.1 hq)]; congr 1
      --> ⊢ (if p % 2 = q % 2 then form₁ uv (u_φ (p / 2)) (u_φ (q / 2)) else 0) = uh p q
      simp only [uh, uh1, u_φ, (bil_form uv_slow.weight).both u_χ_trial u_χ_trial, h0]
    --> ⊢ (∑ p ∈ range uM, ∑ q ∈ range uM, ∑ r ∈ range uM, ∑ s ∈ range uM, (if p % 2 = q % 2 ∧ r % 2 = s % 2 then ∫ (y : Space) (z : Space), (u_φ (p / 2) * u_φ (q / 2)) y * (u_φ (r / 2) * u_φ (s / 2)) z * (KG 0 (y - z) / ulam) else 0) * ((dot uM) ((ann r) ((ann p) (Ψ (amp F))))) ((ann s) ((ann q) (Ψ (amp F))))) / 2 = uE2 / ulam
    · rw [← eE2 (T := amp F) rfl rfl, div_right_comm]; congr 1
      --> ⊢ ∑ p ∈ range uM, … = (∑ p ∈ range uM, ∑ q ∈ range uM, ∑ r ∈ range uM, ∑ s ∈ range uM, ugs p q r s * ((dot (amp F).M) ((ann r) ((ann p) (Ψ (amp F))))) ((ann s) ((ann q) (Ψ (amp F))))) / ulam
      simp only [sum_div]
      --> ⊢ … = ∑ x ∈ range uM, ∑ x_1 ∈ range uM, ∑ x_2 ∈ range uM, ∑ i ∈ range uM, ugs x x_1 x_2 i * ((dot (amp F).M) ((ann x_2) ((ann x) (Ψ (amp F))))) ((ann i) ((ann x_1) (Ψ (amp F)))) / ulam
      refine sum_congr rfl fun p hp => sum_congr rfl fun q hq => sum_congr rfl fun r hr => sum_congr rfl fun s hs => ?_
      --> p : ℕ;  hp : p ∈ range uM;  q : ℕ;  hq : q ∈ range uM;  r : ℕ;  hr : r ∈ range uM;  s : ℕ
      --> hs : s ∈ range uM
      --> ⊢ … = ugs p q r s * ((dot (amp F).M) ((ann r) ((ann p) (Ψ (amp F))))) ((ann s) ((ann q) (Ψ (amp F)))) / ulam
      simp only [mem_range, uM] at hp hq hr hs
      --> hp : p < 2 * u_n;  hq : q < 2 * u_n;  hr : r < 2 * u_n;  hs : s < 2 * u_n
      rw [mul_div_right_comm, ugs, ← u_g_eq B E (by omega) (by omega) (by omega) (by omega)]; congr 1
      --> ⊢ … = (if p % 2 = q % 2 ∧ r % 2 = s % 2 then II 0 (u_φ (p / 2) * u_φ (q / 2)) (u_φ (r / 2) * u_φ (s / 2)) else 0) / ulam
      simp only [← mul_div_assoc, integral_div, II, ite_div, zero_div]
  rw [uE]; field_simp at H' ⊢; /-> H' : quantity * uN ≤ uN * enn + ulam * uE1 + uE2  ⊢ quantity * uN ≤ uN * enn + (ulam * uE1 + uE2) -/ linarith
end W
end
end

-- Module EriL
def EriL.Facts : Prop :=
  (((Numerics.«l_K») < (200 : ℕ)) ∧ (((Numerics.«l_n») < (200 : ℕ)) ∧ (((Numerics.«l_nc») < (200 : ℕ)) ∧ ((∀ «a» : ℕ, «a» < (Numerics.«l_K») → ((Numerics.«l_cl» «a») < (Numerics.«l_nc»))) ∧ (∀ «s» : ℕ, «s» < (Numerics.«l_n») → (∀ «d» : ℕ, «d» < (Numerics.«l_lo» «s») → ((Numerics.«l_C» «s» «d») = (0 : ℝ)))))))) ∧
  (∀ «i» : ℕ, «i» < (Numerics.«l_n») → ((0 : ℝ) < (Numerics.«l_W» «i» «i»))) ∧
  True
section
noncomputable section
namespace W
open QM Finset Numerics Real
def l_P (a : ℕ) : Space := pt (l_x a) (l_y a) (l_z a)
def l_χ (a : ℕ) : Space → ℝ := gs (l_a a) (l_P a)
def l_φ (p : ℕ) : Space → ℝ := lc l_K (l_C p) l_χ
theorem l_a_pos (a) : 0 < l_a a := exp_pos _
@[fun_prop] theorem l_χ_trial (a) : Trial (l_χ a) := trial_gs (l_a_pos a) _
@[fun_prop] theorem l_φ_trial (a) : Trial (l_φ a) := trial_lc l_χ_trial
theorem l_S_eq (a b) : ip (l_χ a) (l_χ b) = l_S a b := by
  simp only [ip, l_χ, int_gs2 (add_pos (l_a_pos a) (l_a_pos b)), l_P, pt_ds]; /-> ⊢ gov (l_a a) (l_a b) (ds (l_x a) (l_y a) (l_z a) (l_x b) (l_y b) (l_z b)) = l_S a b -/ rfl
theorem l_E2_eq (B : Base.Facts) (F : EriL.Facts) {a b c d} (ha : a < l_K) (hb : b ≤ a) (hc : c ≤ a) (hd : d ≤ c) :
    l_E2 (tri a b) (tri c d) = hw a c * (hw a b * hw c d * II 3 (l_χ a * l_χ b) (l_χ c * l_χ d)) := by
  obtain ⟨k, -, nc, cl, -⟩ := F.1
  --> k : l_K < 200;  nc : l_nc < 200;  cl : ∀ a < l_K, l_cl a < l_nc
  have ce (a b) (ha : a < l_K) (hb : b < l_K) : l_ce (tri (l_cl a) (l_cl b)) = l_a a + l_a b :=
    tri_sym B ((cl a ha).trans nc) ((cl b hb).trans nc) (fun i j => l_ex i + l_ex j) (add_comm _ _)
  have p (a b) := add_pos (l_a_pos a) (l_a_pos b)
  --> p : ∀ (a b : ℕ), 0 < l_a a + l_a b
  simp only [l_E2, tri_dec B (by omega : a < 200) hb, tri_dec B (by omega : c < 200) hd, l_E1, if_pos hc, l_E0, l_f0, l_f1,
    ce a b ha (by omega), ce c d (by omega) (by omega), Pi.mul_def, l_χ, gs_mul (p _ _), II_gs 3 (p a b) (p c d),
    l_P, pt_mid, pt_ds, l_pq, l_px, l_py, l_pz, l_r]
  generalize ∑ j ∈ range (kn 3), (_ : ℝ) = X
  --> X : ℝ  ⊢ (long)
  ring
theorem l_half (F : EriL.Facts) (m) (f : ℕ → ℕ → ℝ) {r s} (hr : r < l_n) (hs : s < l_n) (T : ℕ → ℝ)
    (hT : ∀ c < m, T c = ∑ d ∈ range (c + 1 - l_lo s), l_C s (l_lo s + d) * f c (l_lo s + d)) :
    ∑ c ∈ range (m - max (l_lo r) (l_lo s)), l_C r (max (l_lo r) (l_lo s) + c) * T (max (l_lo r) (l_lo s) + c) =
      ∑ c ∈ range m, l_C r c * ∑ d ∈ range (c + 1), l_C s d * f c d := by
  obtain ⟨-, -, -, -, z⟩ := F.1
  --> z : ∀ s < l_n, ∀ d < l_lo s, l_C s d = 0
  rw [← sum_Ico_eq_sum_range fun c => l_C r c * T c, sum_subset (s₂ := range m) (fun d => by simp)]
  --> ⊢ ∑ x ∈ range m, l_C r x * T x = ∑ c ∈ range m, l_C r c * ∑ d ∈ range (c + 1), l_C s d * f c d
  · exact sum_congr rfl fun c hc => by rw [hT c (mem_range.1 hc), sum_skip _ _ _ (f c) (z s hs)]
  --> ⊢ ∀ x ∈ range m, x ∉ Ico (max (l_lo r) (l_lo s)) m → l_C r x * T x = 0
  · intro c a b
    --> c : ℕ;  a : c ∈ range m;  b : c ∉ Ico (max (l_lo r) (l_lo s)) m  ⊢ l_C r c * T c = 0
    rw [mem_range] at a; rw [mem_Ico] at b
    --> a : c < m;  b : ¬(max (l_lo r) (l_lo s) ≤ c ∧ c < m)
    by_cases h : c < l_lo r
    --> h : c < l_lo r
    · rw [z r hr c h, zero_mul]
    --> h : ¬c < l_lo r
    · rw [hT c a, show c + 1 - l_lo s = 0 by omega]; /-> ⊢ l_C r c * ∑ d ∈ range 0, l_C s (l_lo s + d) * f c (l_lo s + d) = 0 -/ simp
theorem l_T9_eq (B : Base.Facts) (F : EriL.Facts) {p q r s} (hp : p < l_n) (hq : q < l_n) (hr : r < l_n) (hs : s < l_n) :
    l_T9 (tri r s) (tri p q) = HH 3 l_K l_χ (l_C p) (l_C q) (l_C r) (l_C s) := by
  obtain ⟨k, n, -⟩ := F.1
  --> k : l_K < 200;  n : l_n < 200
  rw [l_T9, tri_sym B (hp.trans n) (hq.trans n) (l_T8 _) (add_comm _ _), l_T8, l_T7, l_T7,
    l_half F _ (fun c d => l_T4 (tri r s) (tri c d)) hp hq (l_T6 (tri r s) q) fun _ _ => rfl,
    l_half F _ (fun c d => l_T4 (tri r s) (tri c d)) hq hp (l_T6 (tri r s) p) fun _ _ => rfl, HT_eq]
  --> ⊢ (HT l_K (l_C p) (l_C q) fun c d => l_T4 (tri r s) (tri c d)) = HH 3 l_K l_χ (l_C p) (l_C q) (l_C r) (l_C s)
  refine HT_congr fun a ha b hb => ?_
  --> a : ℕ;  ha : a < l_K;  b : ℕ;  hb : b ≤ a
  --> ⊢ l_T4 (tri r s) (tri a b) = HT (a + 1) (l_C r) (l_C s) fun c d => hw a c * (hw a b * hw c d * II 3 (l_χ a * l_χ b) (l_χ c * l_χ d))
  have e := (tri_dec B (ha.trans k) hb).1
  --> e : tra (tri a b) = a
  have h (s) (c) (hc : c < a + 1) : l_T1 (tri a b) s c = l_T0 (tri a b) s c (l_lo s) := if_pos (by omega)
  rw [l_T4, tri_sym B (hr.trans n) (hs.trans n) (l_T3 _) (add_comm _ _), l_T3, l_T2, l_T2, e,
    l_half F _ (fun c d => l_E2 (tri a b) (tri c d)) hr hs _ (h s),
    l_half F _ (fun c d => l_E2 (tri a b) (tri c d)) hs hr _ (h r), HT_eq]
  --> ⊢ (HT (a + 1) (l_C r) (l_C s) fun c d => l_E2 (tri a b) (tri c d)) = …
  exact HT_congr fun c hc d hd => l_E2_eq B F ha hb (by omega) hd
theorem l_g_eq (B : Base.Facts) (F : EriL.Facts) {p q r s} (hp : p < l_n) (hq : q < l_n) (hr : r < l_n) (hs : s < l_n) :
    II 3 (l_φ p * l_φ q) (l_φ r * l_φ s) = l_g p q r s := by
  rw [l_g, l_T9_eq B F hp hq hr hs, l_T9_eq B F hr hs hp hq]; /-> ⊢ … = HH 3 l_K l_χ (l_C p) (l_C q) (l_C r) (l_C s) + HH 3 l_K l_χ (l_C r) (l_C s) (l_C p) (l_C q) -/ exact II_full _ _ l_χ_trial ..
theorem l_orth (F : EriL.Facts) {i j} (hi : i < l_n) (hj : j < l_n) : ip (l_φ i) (l_φ j) = dl i j := by
  have O := orbitals_of_gramSchmidt (M := l_K) (n := l_n) (U := l_U) (fun p _ => l_χ_trial p) l_S l_C0 l_W (fun p _ q _ => l_S_eq p q)
    (fun j _ i _ => by rw [l_W]; rfl) (fun i p => by rw [l_U]) F.2.1
  --> O : Orbitals l_n (combine l_K l_χ l_U)
  exact (O.overlap (l_n - 1 - i) (by omega) (l_n - 1 - j) (by omega)).trans (if_congr (by omega) rfl rfl)
end W
end
end

-- Module Dqg
section
noncomputable section
namespace W
open QM Finset Numerics Fock
theorem fU_eq (t I J) : fU t I J = if fl t I = fl t J then
    ∑ k ∈ range (fr t (fl t I)), fs t I * (fF t I k - 8388608) * (fs t J * (fF t J k - 8388608)) else 0 := by
  unfold fU; split_ifs with h
  --> h : fl t I = fl t J
  --> ⊢ fs t I * fs t J * (↑(fG t (max I J) (min I J) + fr t (fl t I) * 70368744177664) - ↑(8388608 * (fS t I + fS t J))) = …
  · have : fG t (max I J) (min I J) = ∑ k ∈ range (fr t (fl t I)), fF t I k * fF t J k := by
      rcases le_total I J with l | l <;> simp [fG, l, h, mul_comm]
    have e (a b c d : ℝ) : a * (b - 8388608) * (c * (d - 8388608)) = a * c * (b * d + 70368744177664 - 8388608 * (b + d)) := by ring
    simp only [this, fS, ← h, e, ← mul_sum, sum_sub_distrib, sum_add_distrib]; simp
  --> h : ¬fl t I = fl t J  ⊢ 0 = 0
  · rfl
theorem fU_psd (t n) : psd n (fU t) := by
  refine psd_congr (psd_gram n (((range n).image (fl t)).sigma fun l => range (fr t l))
    fun I a => if fl t I = a.1 then fs t I * (fF t I a.2 - 8388608) else 0) fun I hI J _ => ?_
  --> I : ℕ;  hI : I < n;  J : ℕ;  x✝ : J < n
  --> ⊢ (∑ a ∈ (image (fl t) (range n)).sigma fun l => range (fr t l), (if fl t I = a.fst then fs t I * (↑(fF t I a.snd) - 8388608) else 0) * if fl t J = a.fst then fs t J * (↑(fF t J a.snd) - 8388608) else 0) = fU t I J
  rw [fU_eq, sum_sigma, sum_eq_single_of_mem (fl t I) (mem_image_of_mem _ (mem_range.2 hI)) fun l _ h => by simp [h.symm]]
  --> ⊢ (∑ s ∈ range (fr t (fl t I)), (if fl t I = ⟨fl t I, s⟩.fst then fs t I * (↑(fF t I ⟨fl t I, s⟩.snd) - 8388608) else 0) * if fl t J = ⟨fl t I, s⟩.fst then fs t J * (↑(fF t J ⟨fl t I, s⟩.snd) - 8388608) else 0) = if fl t I = fl t J then ∑ k ∈ range (fr t (fl t I)), fs t I * (↑(fF t I k) - 8388608) * (fs t J * (↑(fF t J k) - 8388608)) else 0
  by_cases h : fl t I = fl t J
  --> h : fl t I = fl t J
  · simp [h]
  --> h : ¬fl t I = fl t J
  · simp [h, Ne.symm h]
theorem fU_comm (t I J) : fU t I J = fU t J I := by
  by_cases h : fl t I = fl t J
  --> h : fl t I = fl t J
  · simp only [fU_eq, h, if_true]; sc; /-> x✝ : x✝¹ ∈ range (fr t (fl t J))  ⊢ fs t I * (↑(fF t I x✝¹) - 8388608) * (fs t J * (↑(fF t J x✝¹) - 8388608)) = fs t J * (↑(fF t J x✝¹) - 8388608) * (fs t I * (↑(fF t I x✝¹) - 8388608)) -/ ring
  --> h : ¬fl t I = fl t J
  · simp [fU, h, Ne.symm h]
variable (Ψ : Fock)
def ga (f g : Space → ℝ) : ℝ := ∑ s ∈ range 2, inner ℝ (destroy s f Ψ) (destroy s g Ψ)
def Ga (f f' g g' : Space → ℝ) : ℝ := ∑ s ∈ range 2, ∑ t ∈ range 2, inner ℝ (destroy t f' (destroy s f Ψ)) (destroy t g' (destroy s g Ψ))
def D1 (p q : ℕ) := ga Ψ (l_φ p) (l_φ q)
def D2 (p q r s : ℕ) := Ga Ψ (l_φ p) (l_φ q) (l_φ r) (l_φ s)
def Ex (s t p q : ℕ) : Fock := create t (l_φ q) (destroy s (l_φ p) Ψ)
def Op (p q : ℕ) : Fock := Ex Ψ 0 0 p q + Ex Ψ 1 1 p q
def S2 (f : ℕ → ℕ → ℝ) := ∑ p ∈ range l_n, ∑ q ∈ range l_n, f p q
def S4 (f : ℕ → ℕ → ℕ → ℕ → ℝ) := ∑ p ∈ range l_n, ∑ q ∈ range l_n, ∑ r ∈ range l_n, ∑ s ∈ range l_n, f p q r s
theorem s12 (f) : S4 f = S4 fun p q r s => f q p r s := sum_comm
theorem s23 (f) : S4 f = S4 fun p q r s => f p r q s := sum_congr rfl fun _ _ => sum_comm
theorem s34 (f) : S4 f = S4 fun p q r s => f p q s r := sum_congr rfl fun _ _ => sum_congr rfl fun _ _ => sum_comm
theorem S4_congr {f g} (h : ∀ p < l_n, ∀ q < l_n, ∀ r < l_n, ∀ s < l_n, f p q r s = g p q r s) : S4 f = S4 g := by
  simp only [← mem_range] at h; /-> h : ∀ p ∈ range l_n, ∀ q ∈ range l_n, ∀ r ∈ range l_n, ∀ s ∈ range l_n, f p q r s = g p q r s -/ simp +contextual only [S4, h]
theorem S4_add (f g : ℕ → ℕ → ℕ → ℕ → ℝ) : S4 (fun p q r s => f p q r s + g p q r s) = S4 f + S4 g := by simp only [S4, sum_add_distrib]
theorem S4_mul (c : ℝ) (f : ℕ → ℕ → ℕ → ℕ → ℝ) : S4 (fun p q r s => c * f p q r s) = c * S4 f := by simp only [S4, mul_sum]
theorem flat (f : ℕ → ℝ) : ∑ I ∈ range nn, f I = ∑ p ∈ range l_n, ∑ q ∈ range l_n, f (p * l_n + q) := by
  rw [← sum_range_div_mod]; /-> ⊢ ∑ I ∈ range nn, f I = ∑ p ∈ range (l_n * l_n), f (p / l_n * l_n + p % l_n) -/ simp only [Nat.div_add_mod', nn]
theorem dm {q} (h : q ∈ range l_n) (p) : (p * l_n + q) / l_n = p ∧ (p * l_n + q) % l_n = q := by
  rw [mem_range] at h; /-> h : q < l_n -/ exact (Nat.div_mod_unique (by omega)).2 ⟨by ring, h⟩
def U4 (U : ℕ → ℕ → ℝ) (p q r s : ℕ) := U (p * l_n + q) (r * l_n + s)
theorem flat4 (U : ℕ → ℕ → ℝ) (D : ℕ → ℕ → ℕ → ℕ → ℝ) : ∑ I ∈ range nn, ∑ J ∈ range nn, U I J * D (I / l_n) (I % l_n) (J / l_n) (J % l_n) =
    S4 fun p q r s => U4 U p q r s * D p q r s := by
  simp +contextual only [flat, dm, S4, U4]
theorem sos (t) (v : ℕ → ℕ → Fock) : 0 ≤ S4 fun p q r s => U4 (fU t) p q r s * inner ℝ (v p q) (v r s) :=
  (sum_inner_nonneg (fU_psd t nn) fun I => v (I / l_n) (I % l_n)).trans_eq (flat4 _ fun p q r s => inner ℝ (v p q) (v r s))
variable {Ψ} {p q r s : ℕ}
theorem icc (E : EriL.Facts) (hp : p < l_n) (hq : q < l_n) (a b) (u v : Fock) : inner ℝ (create a (l_φ p) u) (create b (l_φ q) v) =
    (if a = b then dl p q else 0) * inner ℝ u v - inner ℝ (destroy b (l_φ q) u) (destroy a (l_φ p) v) := by
  rw [inner_create, destroy_create _ _ _ (l_φ_trial p).rapid (l_φ_trial q).rapid, inner_sub_right, real_inner_smul_right, ← inner_destroy, ← ip, l_orth E hp hq]
theorem iEx (E : EriL.Facts) (hq : q < l_n) (hs : s < l_n) (a b c d) : inner ℝ (Ex Ψ a b p q) (Ex Ψ c d r s) =
    (if b = d then dl q s else 0) * inner ℝ (destroy a (l_φ p) Ψ) (destroy c (l_φ r) Ψ) +
    inner ℝ (destroy d (l_φ s) (destroy a (l_φ p) Ψ)) (destroy c (l_φ r) (destroy b (l_φ q) Ψ)) := by
  rw [Ex, Ex, icc E hq hs, destroy_destroy (f := l_φ q) (g := l_φ r), inner_neg_right, sub_neg_eq_add]
theorem iOp (E : EriL.Facts) (hq : q < l_n) (hs : s < l_n) : inner ℝ (Op Ψ p q) (Op Ψ r s) = dl q s * D1 Ψ p r + D2 Ψ p s q r := by
  simp only [Op, inner_add_left, inner_add_right, iEx E hq hs, D1, D2, ga, Ga, sum_range_succ, sum_range_zero]
  simp only [if_true, zero_ne_one, one_ne_zero, if_false]; ring
theorem iOp1 : inner ℝ (Op Ψ p q) Ψ = D1 Ψ p q := by
  simp only [Op, Ex, inner_add_left, inner_create, D1, ga, sum_range_succ, sum_range_zero, zero_add]
theorem iTr (E : EriL.Facts) (hq : q < l_n) (hs : s < l_n) :
    inner ℝ (Ex Ψ 0 0 p q - Ex Ψ 1 1 p q) (Ex Ψ 0 0 r s - Ex Ψ 1 1 r s) + 2 * inner ℝ (Ex Ψ 0 1 p q) (Ex Ψ 0 1 r s) +
    2 * inner ℝ (Ex Ψ 1 0 p q) (Ex Ψ 1 0 r s) = 3 * dl q s * D1 Ψ p r - 2 * D2 Ψ p s r q - D2 Ψ p s q r := by
  simp only [inner_sub_left, inner_sub_right, iEx E hq hs, D1, D2, ga, Ga, sum_range_succ, sum_range_zero,
    destroy_destroy (f := l_φ q) (g := l_φ r), inner_neg_right]
  simp only [if_true, zero_ne_one, one_ne_zero, if_false]; ring
theorem dl_comm (a b) : dl a b = dl b a := by simp only [dl, eq_comm]
def CC (Ψ : Fock) (a b p q : ℕ) := create a (l_φ p) (create b (l_φ q) Ψ)
theorem iCC (E : EriL.Facts) (N : inner ℝ Ψ Ψ = 1) (hp : p < l_n) (hq : q < l_n) (hr : r < l_n) (hs : s < l_n) :
    ∑ a ∈ range 2, ∑ b ∈ range 2, inner ℝ (CC Ψ a b p q) (CC Ψ a b r s) = 4 * dl p r * dl q s - 2 * dl p s * dl q r
      - 2 * dl p r * D1 Ψ q s - 2 * dl q s * D1 Ψ p r + dl p s * D1 Ψ q r + dl q r * D1 Ψ p s + D2 Ψ p q r s := by
  have dc {p q} (hp : p < l_n) (hq : q < l_n) (a b) : destroy a (l_φ p) (create b (l_φ q) Ψ) =
      (if a = b then dl p q else 0) • Ψ - create b (l_φ q) (destroy a (l_φ p) Ψ) := by
    rw [destroy_create _ _ _ (l_φ_trial p).rapid (l_φ_trial q).rapid, ← ip, l_orth E hp hq]
  have u (a f v) : inner ℝ Ψ (create a f v) = inner ℝ (destroy a f Ψ) v := (inner_destroy ..).symm
  have v (a f v) : inner ℝ (create a f v) Ψ = inner ℝ v (destroy a f Ψ) := inner_create ..
  have w (a b) : inner ℝ (CC Ψ a b p q) (CC Ψ a b r s) = inner ℝ (CC Ψ a b r s) (CC Ψ a b p q) := real_inner_comm ..
  simp only [w]
  --> ⊢ ∑ x ∈ range 2, ∑ x_1 ∈ range 2, inner ℝ (CC Ψ x x_1 r s) (CC Ψ x x_1 p q) = …
  simp only [CC, icc E hr hp, icc E hs hq, dc hp hs, dc hr hq, inner_sub_left, inner_sub_right, real_inner_smul_left, real_inner_smul_right, u, v, N,
    D1, D2, ga, Ga, sum_range_succ, sum_range_zero]
  simp only [if_true, zero_ne_one, one_ne_zero, if_false, dl_comm r p, dl_comm s q, dl_comm r q]; ring
def dX (V : ℕ → ℕ → ℕ → ℕ → ℝ) (a b c d : ℕ) : ℝ :=
  V a c d b + 2 * (U4 (fU 0) a c d b - U4 (fU 1) a c d b - U4 (fU 1) a d c b - U4 (fU 1) b c d a + U4 (fU 2) a b c d)
def dH (V : ℕ → ℕ → ℕ → ℕ → ℝ) (p r : ℕ) : ℝ := 2 * fU 0 (p * l_n + r) nn - fU 3 p r + ∑ q ∈ range l_n,
  (V p q r q / 2 + U4 (fU 0) p q r q + 3 * U4 (fU 1) p q r q - 2 * U4 (fU 2) p q r q + -2 * U4 (fU 2) q p q r + U4 (fU 2) q p r q + U4 (fU 2) p q q r)
def dC : ℝ := fU 0 nn nn + 2 * ∑ p ∈ range l_n, fU 3 p p + S2 fun p q => 4 * U4 (fU 2) p q p q + -2 * U4 (fU 2) p q q p
theorem dqg (E : EriL.Facts) (N : inner ℝ Ψ Ψ = 1) (V) : S4 (fun p q r s => V p q r s * inner ℝ (Op Ψ p q) (Op Ψ r s)) ≤
    S4 (fun p q r s => dX V p q r s * D2 Ψ p q r s) + 2 * S2 (fun p r => dH V p r * D1 Ψ p r) + 2 * dC := by
  have g0 : 0 ≤ S4 (fun p q r s => U4 (fU 0) p q r s * inner ℝ (Op Ψ p q) (Op Ψ r s)) + 2 * S2 (fun p r => fU 0 (p * l_n + r) nn * D1 Ψ p r) + fU 0 nn nn := by
    have := sum_inner_nonneg (fU_psd 0 (nn + 1)) fun I => if I ∈ range nn then Op Ψ (I / l_n) (I % l_n) else Ψ
    --> this : 0 ≤ ∑ i ∈ range (nn + 1), ∑ j ∈ range (nn + 1), fU 0 i j * inner ℝ (if i ∈ range nn then Op Ψ (i / l_n) (i % l_n) else Ψ) (if j ∈ range nn then Op Ψ (j / l_n) (j % l_n) else Ψ)
    have i (p q) : inner ℝ Ψ (Op Ψ p q) = D1 Ψ p q := by rw [real_inner_comm, iOp1]
    simp +contextual only [sum_range_succ, sum_add_distrib, if_true, notMem_range_self, if_false, iOp1, i, N] at this
    --> this : 0 ≤ ∑ x ∈ range nn, ∑ x_1 ∈ range nn, fU 0 x x_1 * inner ℝ (Op Ψ (x / l_n) (x % l_n)) (Op Ψ (x_1 / l_n) (x_1 % l_n)) + ∑ x ∈ range nn, fU 0 nn x * D1 Ψ (x / l_n) (x % l_n) + (∑ x ∈ range nn, fU 0 x nn * D1 Ψ (x / l_n) (x % l_n) + fU 0 nn nn * 1)
    rw [flat4 _ fun p q r s => inner ℝ (Op Ψ p q) (Op Ψ r s)] at this
    --> this : 0 ≤ (S4 fun p q r s => U4 (fU 0) p q r s * inner ℝ (Op Ψ p q) (Op Ψ r s)) + … + …
    simp +contextual only [flat, dm, fun p q => fU_comm 0 nn (p * l_n + q)] at this
    --> this : 0 ≤ … + ∑ x ∈ range l_n, ∑ x_1 ∈ range l_n, fU 0 (x * l_n + x_1) nn * D1 Ψ x x_1 + (∑ x ∈ range l_n, ∑ x_1 ∈ range l_n, fU 0 (x * l_n + x_1) nn * D1 Ψ x x_1 + fU 0 nn nn * 1)
    unfold S2; /-> ⊢ 0 ≤ … + 2 * ∑ p ∈ range l_n, ∑ q ∈ range l_n, (fun p r => fU 0 (p * l_n + r) nn * D1 Ψ p r) p q + fU 0 nn nn -/ linarith
  have g3 : S2 (fun p r => fU 3 p r * D1 Ψ p r) ≤ 2 * ∑ p ∈ range l_n, fU 3 p p := by
    have h (a) : S2 (fun p r => fU 3 p r * inner ℝ (destroy a (l_φ p) Ψ) (destroy a (l_φ r) Ψ)) ≤ ∑ p ∈ range l_n, fU 3 p p := by
      have := sum_inner_nonneg (fU_psd 3 l_n) fun p => create a (l_φ p) Ψ
      --> this : 0 ≤ ∑ i ∈ range l_n, ∑ j ∈ range l_n, fU 3 i j * inner ℝ ((create a (l_φ i)) Ψ) ((create a (l_φ j)) Ψ)
      rw [sum_congr rfl fun p hp => sum_congr rfl fun q hq => by rw [real_inner_comm, icc E (mem_range.1 hq) (mem_range.1 hp)]] at this
      --> this : 0 ≤ ∑ p ∈ range l_n, ∑ q ∈ range l_n, fU 3 p q * ((if a = a then dl q p else 0) * inner ℝ Ψ Ψ - inner ℝ ((destroy a (l_φ p)) Ψ) ((destroy a (l_φ q)) Ψ))
      simpa +contextual only [if_true, N, mul_one, mul_sub, sum_sub_distrib, dl, mul_ite, mul_zero, sum_ite_eq', sub_nonneg, S2] using this
    have a := h 0; have b := h 1
    --> a : (S2 fun p r => fU 3 p r * inner ℝ ((destroy 0 (l_φ p)) Ψ) ((destroy 0 (l_φ r)) Ψ)) ≤ ∑ p ∈ range l_n, fU 3 p p
    --> b : (S2 fun p r => fU 3 p r * inner ℝ ((destroy 1 (l_φ p)) Ψ) ((destroy 1 (l_φ r)) Ψ)) ≤ ∑ p ∈ range l_n, fU 3 p p
    simp only [S2, D1, ga, sum_range_succ, sum_range_zero, zero_add, mul_add, sum_add_distrib] at a b ⊢; linarith
  obtain ⟨A, hA⟩ : ∃ A : ℕ → ℕ → ℕ → ℕ → ℝ, ∀ p q r s, V p q r s / 2 + U4 (fU 0) p q r s + 3 * U4 (fU 1) p q r s - 2 * U4 (fU 2) p q r s = A p q r s := ⟨_, fun _ _ _ _ => rfl⟩
  have e2 : S4 (fun p q r s => dX V p q r s * D2 Ψ p q r s) = S4 (fun p q r s => (V p q r s + 2 * (U4 (fU 0) p q r s - U4 (fU 1) p q r s)) * D2 Ψ p s q r) +
      S4 (fun p q r s => -4 * U4 (fU 1) p q r s * D2 Ψ p s r q) + S4 fun p q r s => 2 * U4 (fU 2) p q r s * D2 Ψ p q r s := by
    have sw : S4 (fun p q r s => 2 * U4 (fU 1) q r s p * D2 Ψ p q r s) = S4 fun p q r s => 2 * U4 (fU 1) p s r q * D2 Ψ p q r s := by
      conv_lhs => rw [s12, s34]
      --> ⊢ (S4 fun p q r s => 2 * U4 (fU 1) p s r q * D2 Ψ q p s r) = …
      refine S4_congr fun p _ q _ r _ s _ => ?_
      --> p : ℕ;  x✝³ : p < l_n;  q : ℕ;  x✝² : q < l_n;  r : ℕ;  x✝¹ : r < l_n;  s : ℕ;  x✝ : s < l_n
      --> ⊢ 2 * U4 (fU 1) p s r q * D2 Ψ q p s r = 2 * U4 (fU 1) p s r q * D2 Ψ p q r s
      simp only [D2, Ga, sum_range_succ, sum_range_zero, destroy_destroy (f := l_φ p) (g := l_φ q), destroy_destroy (f := l_φ r) (g := l_φ s), inner_neg_neg]
      ring
    refine add_right_cancel (b := S4 fun p q r s => 2 * U4 (fU 1) q r s p * D2 Ψ p q r s) ?_
    --> ⊢ (… + S4 fun p q r s => 2 * U4 (fU 1) q r s p * D2 Ψ p q r s) = (… + …) + S4 fun p q r s => 2 * U4 (fU 1) q r s p * D2 Ψ p q r s
    conv_rhs => rw [sw]
    --> ⊢ … = … + S4 fun p q r s => 2 * U4 (fU 1) p s r q * D2 Ψ p q r s
    conv_rhs => enter [1, 1, 1]; rw [s34, s23]
    --> ⊢ … = (((S4 fun p q r s => (V p r s q + 2 * (U4 (fU 0) p r s q - U4 (fU 1) p r s q)) * D2 Ψ p q r s) + …) + …) + …
    conv_rhs => enter [1, 1, 2]; rw [s34, s23, s34]
    --> ⊢ … = ((… + S4 fun p q r s => -4 * U4 (fU 1) p s r q * D2 Ψ p q r s) + …) + …
    simp only [← S4_add]; congr 1; ext p q r s; rw [dX]; /-> p q r s : ℕ  ⊢ (V p r s q + 2 * (U4 (fU 0) p r s q - U4 (fU 1) p r s q - U4 (fU 1) p s r q - U4 (fU 1) q r s p + U4 (fU 2) p q r s)) * D2 Ψ p q r s + … = … + … + … + … -/ ring
  have d (f : ℕ → ℝ) (q) (h : q ∈ range l_n) : ∑ s ∈ range l_n, dl q s * f s = f q := by simp [dl, h]
  have e1 : S2 (fun p r => dH V p r * D1 Ψ p r) = 2 * S2 (fun p r => fU 0 (p * l_n + r) nn * D1 Ψ p r) - S2 (fun p r => fU 3 p r * D1 Ψ p r) +
      (S4 (fun p q r s => dl q s * (A p q r s * D1 Ψ p r)) + S4 (fun p q r s => dl p r * (-2 * U4 (fU 2) p q r s * D1 Ψ q s)) +
      S4 (fun p q r s => dl p s * (U4 (fU 2) p q r s * D1 Ψ q r)) + S4 (fun p q r s => dl q r * (U4 (fU 2) p q r s * D1 Ψ p s))) := by
    conv_rhs => enter [2, 1, 1, 1]; rw [s23]
    --> ⊢ (S2 fun p r => dH V p r * D1 Ψ p r) = … + ((((S4 fun p q r s => dl r s * (A p r q s * D1 Ψ p q)) + …) + …) + …)
    conv_rhs => enter [2, 1, 1, 2]; rw [s12, s34, s23]
    --> ⊢ (S2 fun p r => dH V p r * D1 Ψ p r) = … + (((… + S4 fun p q r s => dl r s * (-2 * U4 (fU 2) r p s q * D1 Ψ p q)) + …) + …)
    conv_rhs => enter [2, 1, 2]; rw [s12, s23]
    --> ⊢ (S2 fun p r => dH V p r * D1 Ψ p r) = … + ((… + S4 fun p q r s => dl r s * (U4 (fU 2) r p q s * D1 Ψ p q)) + …)
    conv_rhs => enter [2, 2]; rw [s34, s23]
    --> ⊢ (S2 fun p r => dH V p r * D1 Ψ p r) = … + (… + S4 fun p q r s => dl r s * (U4 (fU 2) p r s q * D1 Ψ p q))
    simp +contextual only [S4, d]
    --> ⊢ (S2 fun p r => dH V p r * D1 Ψ p r) = … + (∑ x ∈ range l_n, ∑ x_1 ∈ range l_n, ∑ x_2 ∈ range l_n, A x x_2 x_1 x_2 * D1 Ψ x x_1 + ∑ x ∈ range l_n, ∑ x_1 ∈ range l_n, ∑ x_2 ∈ range l_n, -2 * U4 (fU 2) x_2 x x_2 x_1 * D1 Ψ x x_1 + ∑ x ∈ range l_n, ∑ x_1 ∈ range l_n, ∑ x_2 ∈ range l_n, U4 (fU 2) x_2 x x_1 x_2 * D1 Ψ x x_1 + ∑ x ∈ range l_n, ∑ x_1 ∈ range l_n, ∑ x_2 ∈ range l_n, U4 (fU 2) x x_2 x_2 x_1 * D1 Ψ x x_1)
    simp only [S2, dH, hA]
    --> ⊢ ∑ x ∈ range l_n, ∑ x_1 ∈ range l_n, (2 * fU 0 (x * l_n + x_1) nn - fU 3 x x_1 + ∑ x_2 ∈ range l_n, (A x x_2 x_1 x_2 + -2 * U4 (fU 2) x_2 x x_2 x_1 + U4 (fU 2) x_2 x x_1 x_2 + U4 (fU 2) x x_2 x_2 x_1)) * D1 Ψ x x_1 = 2 * ∑ x ∈ range l_n, ∑ x_1 ∈ range l_n, fU 0 (x * l_n + x_1) nn * D1 Ψ x x_1 - ∑ x ∈ range l_n, ∑ x_1 ∈ range l_n, fU 3 x x_1 * D1 Ψ x x_1 + …
    simp only [add_mul, sub_mul, sum_mul, sum_add_distrib, sum_sub_distrib, mul_sum, mul_assoc]
  have e0 : dC = fU 0 nn nn + 2 * ∑ p ∈ range l_n, fU 3 p p + (S4 (fun p q r s => dl q s * (dl p r * (4 * U4 (fU 2) p q r s))) +
      S4 (fun p q r s => dl p s * (dl q r * (-2 * U4 (fU 2) p q r s)))) := by
    simp +contextual only [S4, d, dC, S2, sum_add_distrib]
  have P := add_nonneg (add_nonneg (sos 1 fun p q => Ex Ψ 0 0 p q - Ex Ψ 1 1 p q) (mul_nonneg zero_le_two (add_nonneg (sos 1 (Ex Ψ 0 1)) (sos 1 (Ex Ψ 1 0)))))
    (add_nonneg (add_nonneg (sos 2 (CC Ψ 0 0)) (sos 2 (CC Ψ 0 1))) (add_nonneg (sos 2 (CC Ψ 1 0)) (sos 2 (CC Ψ 1 1))))
  have fin {L X h c a b u t v H C G P : ℝ} (g0 : 0 ≤ G + 2 * a + u) (g3 : b ≤ t) (e2 : X = v) (e1 : h = 2 * a - b + H) (e0 : c = u + t + C) (p : 0 ≤ P)
      (e : L + 2 * (G + P) = v + 2 * (H + C)) : L ≤ X + 2 * h + 2 * c := by linarith
  refine fin g0 g3 e2 e1 e0 P ?_
  simp only [← S4_add, ← S4_mul]
  refine S4_congr fun p hp q hq r hr s hs => ?_
  --> p : ℕ;  hp : p < l_n;  q : ℕ;  hq : q < l_n;  r : ℕ;  hr : r < l_n;  s : ℕ;  hs : s < l_n  ⊢ (long)
  have c := iCC E N hp hq hr hs
  --> c : ∑ a ∈ range 2, ∑ b ∈ range 2, inner ℝ (CC Ψ a b p q) (CC Ψ a b r s) = 4 * dl p r * dl q s - 2 * dl p s * dl q r - 2 * dl p r * D1 Ψ q s - 2 * dl q s * D1 Ψ p r + dl p s * D1 Ψ q r + dl q r * D1 Ψ p s + D2 Ψ p q r s
  --> ⊢ (long)
  simp only [sum_range_succ, sum_range_zero] at c
  --> c : 0 + (0 + inner ℝ (CC Ψ 0 0 p q) (CC Ψ 0 0 r s) + inner ℝ (CC Ψ 0 1 p q) (CC Ψ 0 1 r s)) + (0 + inner ℝ (CC Ψ 1 0 p q) (CC Ψ 1 0 r s) + inner ℝ (CC Ψ 1 1 p q) (CC Ψ 1 1 r s)) = …
  --> ⊢ (long)
  rw [iOp E hq hs, ← hA]
  linear_combination 2 * U4 (fU 2) p q r s * c + 2 * U4 (fU 1) p q r s * iTr (Ψ := Ψ) (p := p) (r := r) E hq hs
end W
end
end

-- Module Long
def Long.Facts : Prop :=
  (((0 : ℕ) < (Numerics.«kn» (2 : ℕ))) ∧ (((Numerics.«kt» (2 : ℕ) (0 : ℕ)) = (0 : ℝ)) ∧ ((∀ «m» : ℕ, «m» < ((Numerics.«kn» (2 : ℕ)) - (1 : ℕ)) → (((0 : ℝ) < (Numerics.«gu» «m»)) ∧ ((0 : ℝ) < (Numerics.«gal» «m»)))) ∧ (∀ «a» : ℕ, «a» < Numerics.«gN» → (((Numerics.«gm» «a») < ((Numerics.«kn» (2 : ℕ)) - (1 : ℕ))) ∧ ((0 : ℝ) < (Numerics.«gsz» «a»))))))) ∧
  True
section
noncomputable section
namespace W
open QM Finset Numerics Fock Real
def gP (a : ℕ) := pt (gx a) (gy a) (gz a)
def gf (a : ℕ) := gs (Numerics.gt a) (gP a)
theorem gt_nn (a) : 0 ≤ Numerics.gt a := by unfold Numerics.gt; /-> ⊢ 0 ≤ if a < gC then |gd a 0| else kt (2 * ((a - gC) / gJ + 1) + 2) (1 + (a - gC) % gJ) -/ split_ifs <;> exact abs_nonneg _
theorem long_pt (F : Long.Facts) (x : Config 17) (e : ℝ) (Φ : ℕ → ℝ) :
    0 ≤ (∑ i, ∑ j, (kc 2 0 - KG 2 (x i - x j))) * (e * e) + 2 * ∑ a ∈ range gN, (∑ i, gf a (x i)) * e * Φ a +
      ∑ a ∈ range gN, ∑ b ∈ range gN, gK a b * (Φ a * Φ b) := by
  obtain ⟨n0, t0, hm, ha⟩ := F.1
  --> n0 : 0 < kn 2;  t0 : kt 2 0 = 0;  hm : ∀ m < kn 2 - 1, 0 < gu m ∧ 0 < gal m
  --> ha : ∀ a < gN, gm a < kn 2 - 1 ∧ 0 < gsz a
  simp only [← mem_range (n := gN), ← mem_range (n := kn 2 - 1)] at hm ha
  --> hm : ∀ m ∈ range (kn 2 - 1), 0 < gu m ∧ 0 < gal m
  --> ha : ∀ a ∈ range gN, gm a ∈ range (kn 2 - 1) ∧ 0 < gsz a
  let s (m : ℕ) : Fin 17 ⊕ ℕ → ℝ := Sum.elim (fun _ => gu m) fun a => if a ∈ range gN then gsz a else 1
  let w (m : ℕ) : Fin 17 ⊕ ℕ → ℝ := Sum.elim (fun _ => 1) fun a => if gm a = m then gw a else 0
  let K (u v : Fin 17 ⊕ ℕ) := ∑ m ∈ range (kn 2 - 1), gal m * (w m u * w m v * gck (‖Sum.elim x gP u - Sum.elim x gP v‖ ^ 2) (s m u + s m v))
  have P : PosKernel K := .sum fun m h => ((posKernel_rank_one (w m)).mul (posKernel_cloud_overlap (Sum.elim x gP) (s := s m) (by
    --> m : ℕ;  h : m ∈ range (kn 2 - 1)  ⊢ ∀ (x : Fin 17 ⊕ ℕ), 0 < s m x
    rintro (i | a)
    --> i : Fin 17  ⊢ 0 < s m (Sum.inl i)
    · exact (hm m h).1
    --> a : ℕ  ⊢ 0 < s m (Sum.inr a)
    · simp only [s, Sum.elim_inr]; split_ifs with g; exacts [(ha a g).2, one_pos]))).const_mul (hm m h).2.le
  have k1 (i j) : K (.inl i) (.inl j) = kc 2 0 - KG 2 (x i - x j) := by
    rw [KG, kg, ← Nat.sub_add_cancel n0, sum_range_succ', t0, neg_zero, zero_mul, exp_zero, mul_one, sub_add_cancel_right, ← sum_neg_distrib]
    --> ⊢ K (Sum.inl i) (Sum.inl j) = ∑ x_1 ∈ range (kn 2 - Nat.succ 0), -(kc 2 (x_1 + 1) * rexp (-kt 2 (x_1 + 1) * ‖x i - x j‖ ^ 2))
    refine sum_congr rfl fun m h => ?_
    --> m : ℕ;  h : m ∈ range (kn 2 - Nat.succ 0)
    --> ⊢ gal m * (w m (Sum.inl i) * w m (Sum.inl j) * gck (‖Sum.elim x gP (Sum.inl i) - Sum.elim x gP (Sum.inl j)‖ ^ 2) (s m (Sum.inl i) + s m (Sum.inl j))) = -(kc 2 (m + 1) * rexp (-kt 2 (m + 1) * ‖x i - x j‖ ^ 2))
    have := (hm m h).1
    --> this : 0 < gu m
    have e (r : ℝ) : -r / (gu m + gu m) = -kt 2 (m + 1) * r := by rw [show gu m + gu m = (kt 2 (m + 1))⁻¹ by unfold gu; ring]; /-> ⊢ -r / (kt 2 (m + 1))⁻¹ = -kt 2 (m + 1) * r -/ simp [mul_comm]
    simp only [w, s, Sum.elim_inl, gck, gal, e]; /-> ⊢ -kc 2 (m + 1) * √(gu m + gu m) ^ 3 * (1 * 1 * (… / √(gu m + gu m) ^ 3)) = -(kc 2 (m + 1) * rexp (-kt 2 (m + 1) * ‖x i - x j‖ ^ 2)) -/ field_simp
  have k2 (i a) (h : a ∈ range gN) : K (.inl i) (.inr a) = gf a (x i) := by
    have g := (ha a h).1
    --> g : gm a ∈ range (kn 2 - 1)
    have p := add_pos (hm _ g).1 (ha a h).2
    --> p : 0 < gu (gm a) + gsz a
    have q := (hm _ g).2
    --> q : 0 < gal (gm a)
    rw [gsz, add_sub_cancel] at p
    --> p : 0 < 1 / gt a
    simp only [K, w, s, Sum.elim_inl, Sum.elim_inr, h, g, if_true, one_mul, ite_mul, mul_ite, zero_mul, mul_zero, sum_ite_eq]
    --> ⊢ gal (gm a) * (gw a * gck (‖x i - gP a‖ ^ 2) (gu (gm a) + gsz a)) = gf a (x i)
    rw [gsz, add_sub_cancel, gck, gw, gf, gs, show -‖x i - gP a‖ ^ 2 / (1 / Numerics.gt a) = -Numerics.gt a * ‖x i - gP a‖ ^ 2 by simp [mul_comm]]
    --> ⊢ gal (gm a) * (√(1 / gt a) ^ 3 / gal (gm a) * (rexp (-gt a * ‖x i - gP a‖ ^ 2) / √(1 / gt a) ^ 3)) = rexp (-gt a * ‖x i - gP a‖ ^ 2)
    generalize 1 / Numerics.gt a = u at p; /-> u : ℝ;  p : 0 < u  ⊢ gal (gm a) * (√u ^ 3 / gal (gm a) * (rexp (-gt a * ‖x i - gP a‖ ^ 2) / √u ^ 3)) = rexp (-gt a * ‖x i - gP a‖ ^ 2) -/ field_simp
  have k3 (a b) (h : a ∈ range gN) (hb : b ∈ range gN) : K (.inr a) (.inr b) = gK a b := by
    simp only [K]
    --> ⊢ ∑ m ∈ range (kn 2 - 1), gal m * (w m (Sum.inr a) * w m (Sum.inr b) * gck (‖Sum.elim x gP (Sum.inr a) - Sum.elim x gP (Sum.inr b)‖ ^ 2) (s m (Sum.inr a) + s m (Sum.inr b))) = gK a b
    rw [sum_eq_single_of_mem _ (ha b hb).1 fun m _ g => by simp [w, g.symm]]
    --> ⊢ gal (gm b) * (w (gm b) (Sum.inr a) * w (gm b) (Sum.inr b) * gck … (s (gm b) (Sum.inr a) + s (gm b) (Sum.inr b))) = gK a b
    simp only [w, s, Sum.elim_inr, h, hb, if_true, gK, gP, pt_ds]; /-> ⊢ gal (gm b) * ((if gm a = gm b then gw a else 0) * gw b * gck (ds (gx a) (gy a) (gz a) (gx b) (gy b) (gz b)) (gsz a + gsz b)) = if gm a = gm b then gal (gm b) * (gw a * gw b * gck (ds (gx a) (gy a) (gz a) (gx b) (gy b) (gz b)) (gsz a + gsz b)) else 0 -/ split_ifs <;> simp
  have k4 (i a) (h : a ∈ range gN) := (P.symm _ _).trans (k2 i a h)
  --> k4 : ∀ (i : Fin 17), ∀ a ∈ range gN, K (Sum.inr a) (Sum.inl i) = gf a (x i)
  have := P.sum_nonneg ((univ : Finset (Fin 17)).disjSum (range gN)) (Sum.elim (fun _ => e) Φ) id
  --> this : 0 ≤ ∑ i ∈ univ.disjSum (range gN), ∑ j ∈ univ.disjSum (range gN), Sum.elim (fun x => e) Φ i * K (id i) (id j) * Sum.elim (fun x => e) Φ j
  simp +contextual only [sum_disjSum, id, k1, k2, k3, k4, Sum.elim_inl, Sum.elim_inr, sum_add_distrib] at this
  --> this : 0 ≤ ∑ x_1, ∑ x_2, e * (kc 2 0 - KG 2 (x x_1 - x x_2)) * e + ∑ x_1 ∈ range gN, ∑ x_2, Φ x_1 * gf x_1 (x x_2) * e + (∑ x_1, ∑ x_2 ∈ range gN, e * gf x_2 (x x_1) * Φ x_2 + ∑ x ∈ range gN, ∑ x_1 ∈ range gN, Φ x * gK x x_1 * Φ x_1)
  refine this.trans_eq ?_
  --> ⊢ ∑ x_1, ∑ x_2, e * (kc 2 0 - KG 2 (x x_1 - x x_2)) * e + ∑ x_1 ∈ range gN, ∑ x_2, Φ x_1 * gf x_1 (x x_2) * e + (∑ x_1, ∑ x_2 ∈ range gN, e * gf x_2 (x x_1) * Φ x_2 + ∑ x ∈ range gN, ∑ x_1 ∈ range gN, Φ x * gK x x_1 * Φ x_1) = …
  rw [sum_comm (s := univ) (t := range gN)]
  --> ⊢ … + (∑ y ∈ range gN, ∑ x_1, e * gf y (x x_1) * Φ y + …) = …
  simp only [sum_mul, mul_comm _ (gK _ _), mul_comm e (_ - _), mul_comm _ (gf _ _), mul_assoc, mul_comm (Φ _) e]; /-> ⊢ ∑ x_1, ∑ x_2, (kc 2 0 - KG 2 (x x_1 - x x_2)) * (e * e) + ∑ x_1 ∈ range gN, ∑ x_2, gf x_1 (x x_2) * (e * Φ x_1) + (∑ x_1 ∈ range gN, ∑ x_2, gf x_1 (x x_2) * (e * Φ x_1) + ∑ x ∈ range gN, ∑ x_1 ∈ range gN, gK x x_1 * (Φ x * Φ x_1)) = ∑ x_1, ∑ i, (kc 2 0 - KG 2 (x x_1 - x i)) * (e * e) + 2 * ∑ x_1 ∈ range gN, ∑ x_2, gf x_1 (x x_2) * (e * Φ x_1) + … -/ ring

variable {ψ : Config 17 → ℝ}
theorem pauli_excite (h : Pauli 9 ψ) (s f g) : Pauli 9 (excite 9 s f g ψ) := by
  intro i j ne sp x
  --> i j : Fin 17;  ne : i ≠ j;  sp : ↑i < 9 ↔ ↑j < 9;  x : Fin 17 → Space
  --> ⊢ excite 9 s f g ψ (x ∘ ⇑(Equiv.swap i j)) = -excite 9 s f g ψ x
  simp only [excite, sum_filter]
  --> ⊢ (∑ a, if spin 9 a = s then f ((x ∘ ⇑(Equiv.swap i j)) a) * ∫ (y : Space), g y * ψ (Function.update (x ∘ ⇑(Equiv.swap i j)) a y) else 0) = -∑ a, if spin 9 a = s then f (x a) * ∫ (y : Space), g y * ψ (Function.update x a y) else 0
  rw [← sum_neg_distrib, ← Equiv.sum_comp (Equiv.swap i j)]
  --> ⊢ (∑ i_1, if spin 9 ((Equiv.swap i j) i_1) = s then f ((x ∘ ⇑(Equiv.swap i j)) ((Equiv.swap i j) i_1)) * ∫ (y : Space), g y * ψ (Function.update (x ∘ ⇑(Equiv.swap i j)) ((Equiv.swap i j) i_1) y) else 0) = ∑ x_1, -if spin 9 x_1 = s then f (x x_1) * ∫ (y : Space), g y * ψ (Function.update x x_1 y) else 0
  refine sum_congr rfl fun k _ => ?_
  --> k : Fin 17;  x✝ : k ∈ univ
  --> ⊢ (if spin 9 ((Equiv.swap i j) k) = s then f ((x ∘ ⇑(Equiv.swap i j)) ((Equiv.swap i j) k)) * ∫ (y : Space), g y * ψ (Function.update (x ∘ ⇑(Equiv.swap i j)) ((Equiv.swap i j) k) y) else 0) = -if spin 9 k = s then f (x k) * ∫ (y : Space), g y * ψ (Function.update x k y) else 0
  have a : spin 9 (Equiv.swap i j k) = spin 9 k := by
    rw [Equiv.swap_apply_def]; /-> ⊢ spin 9 (if k = i then j else if k = j then i else k) = spin 9 k -/ split_ifs <;> subst_vars <;> simp [spin, sp]
  have b (y) : Function.update (x ∘ Equiv.swap i j) (Equiv.swap i j k) y = Function.update x k y ∘ Equiv.swap i j := by
    rw [Function.update_comp_equiv, Equiv.symm_swap]
  simp only [a, b, h i j ne sp, mul_neg, integral_neg]; /-> ⊢ (if spin 9 k = s then -(… * ∫ (a : Space), g a * ψ (Function.update x k a)) else 0) = … -/ split_ifs <;> simp
def Of (ψ : Config 17 → ℝ) (p q : ℕ) (x : Config 17) : ℝ := excite 9 0 (l_φ q) (l_φ p) ψ x + excite 9 1 (l_φ q) (l_φ p) ψ x
theorem long (E : EriL.Facts) (F : Long.Facts) (hψ : Rapid ψ) (hP : Pauli 9 ψ) (N : ∫ x, ψ x * ψ x = 1) :
    0 ≤ (∫ x, (∑ i, ∑ j, (kc 2 0 - KG 2 (x i - x j))) * (ψ x * ψ x)) +
      2 * (∑ b ∈ range (4 * gJ), gq b * ∫ x, (∑ i, gf (gC + b) (x i)) * ψ x * ψ x) +
      2 * ∑ a ∈ range gC, S2 (fun p q => usg p q * gCd a (tri p q) * ga (embed 9 ψ) (fun y => gf a y * l_φ q y) (l_φ p)) + gE +
      S4 fun p q r s => gV p q r s * inner ℝ (Op (embed 9 ψ) p q) (Op (embed 9 ψ) r s) := by
  have R (s p q) := FockSpace.rapid_excite (up := 9) s (l_φ_trial q).rapid (l_φ_trial p).rapid hψ
  --> R : ∀ (s p q : ℕ), Rapid (excite 9 s (l_φ q) (l_φ p) ψ)
  have RO (p q) : Rapid (Of ψ p q) := (R 0 p q).add (R 1 p q)
  have X (s p q) : Ex (embed 9 ψ) s s p q = embed 9 (excite 9 s (l_φ q) (l_φ p) ψ) := create_destroy_embed s hψ (l_φ_trial q).rapid (l_φ_trial p).rapid
  have I1 {χ} (r : Rapid χ) (h : Pauli 9 χ) (p q) : ∫ x, χ x * Of ψ p q x = inner ℝ (embed 9 χ) (Op (embed 9 ψ) p q) := by
    simp only [Op, X, inner_add_right, inner_embed h r (R _ _ _), Of, mul_add]
    --> ⊢ ∫ (x : Fin 17 → Space), χ x * excite 9 0 (l_φ q) (l_φ p) ψ x + χ x * excite 9 1 (l_φ q) (l_φ p) ψ x = (∫ (x : Config 17), χ x * excite 9 0 (l_φ q) (l_φ p) ψ x) + ∫ (x : Config 17), χ x * excite 9 1 (l_φ q) (l_φ p) ψ x
    exact integral_add (r.mul_slow (R _ _ _).slow).integrable (r.mul_slow (R _ _ _).slow).integrable
  have I2 (p q r s) : ∫ x, Of ψ p q x * Of ψ r s x = inner ℝ (Op (embed 9 ψ) p q) (Op (embed 9 ψ) r s) := by
    rw [Op, inner_add_left, X, X, ← I1 (R _ _ _) (pauli_excite hP _ _ _), ← I1 (R _ _ _) (pauli_excite hP _ _ _),
      ← integral_add ((R _ _ _).mul_slow (RO _ _).slow).integrable ((R _ _ _).mul_slow (RO _ _).slow).integrable]
    --> ⊢ … = ∫ (a : Config 17), excite 9 0 (l_φ q) (l_φ p) ψ a * Of ψ r s a + excite 9 1 (l_φ q) (l_φ p) ψ a * Of ψ r s a
    simp only [← add_mul]; /-> ⊢ … = ∫ (a : Config 17), (excite 9 0 (l_φ q) (l_φ p) ψ a + excite 9 1 (l_φ q) (l_φ p) ψ a) * Of ψ r s a -/ rfl
  obtain ⟨C, hC⟩ : ∃ C : ℕ → Config 17 → ℝ, C = fun a x => S2 fun p q => usg p q * gCd a (tri p q) * Of ψ p q x := ⟨_, rfl⟩
  have RC (a) : Rapid (C a) := by rw [hC]; /-> ⊢ Rapid ((fun a x => S2 fun p q => usg p q * gCd a (tri p q) * Of ψ p q x) a) -/ exact .sum _ fun p _ => .sum _ fun q _ => (RO p q).const_mul _
  have IC {χ : Config 17 → ℝ} (r : Rapid χ) (a) : ∫ x, χ x * C a x = S2 fun p q => usg p q * gCd a (tri p q) * ∫ x, χ x * Of ψ p q x := by
    have i (p q c) := ((r.mul_slow (RO p q).slow).const_mul c).integrable
    --> i : ∀ (p q : ℕ) (c : ℝ), Integrable (fun x => c * (χ x * Of ψ p q x)) volume
    simp only [hC, S2, mul_sum, mul_left_comm (χ _), ← integral_const_mul]
    --> ⊢ ∫ (x : Config 17), ∑ x_1 ∈ range l_n, ∑ x_2 ∈ range l_n, usg x_1 x_2 * gCd a (tri x_1 x_2) * (χ x * Of ψ x_1 x_2 x) = ∑ x ∈ range l_n, ∑ x_1 ∈ range l_n, ∫ (a_1 : Config 17), usg x x_1 * gCd a (tri x x_1) * (χ a_1 * Of ψ x x_1 a_1)
    rw [integral_finsetSum _ fun _ _ => integrable_finsetSum _ fun _ _ => i _ _ _]; sc; /-> x✝ : x✝¹ ∈ range l_n  ⊢ ∫ (a_1 : Config 17), ∑ i ∈ range l_n, usg x✝¹ i * gCd a (tri x✝¹ i) * (χ a_1 * Of ψ x✝¹ i a_1) = ∑ x ∈ range l_n, ∫ (a_1 : Config 17), usg x✝¹ x * gCd a (tri x✝¹ x) * (χ a_1 * Of ψ x✝¹ x a_1) -/ exact integral_finsetSum _ fun _ _ => i _ _ _
  have Z (a) (D : ℕ → ℕ → ℝ) (h : ∀ p q, D p q = D q p) : S2 (fun p q => usg p q * gCd a (tri p q) * D p q) = 0 := by
    rw [S2, sum_half]; /-> ⊢ ∑ a_1 ∈ range l_n, ∑ b ∈ range (a_1 + 1), hw a_1 b * (usg a_1 b * gCd a (tri a_1 b) * D a_1 b + usg b a_1 * gCd a (tri b a_1) * D b a_1) = 0 -/ exact sum_eq_zero fun p _ => sum_eq_zero fun q _ => by rw [usg_swap q p, tri_comm q p, h q p]; /-> p : ℕ;  x✝¹ : p ∈ range l_n;  q : ℕ;  x✝ : q ∈ range (p + 1)  ⊢ hw p q * (usg p q * gCd a (tri p q) * D p q + -usg p q * gCd a (tri p q) * D p q) = 0 -/ ring
  have Z1 (a) : ∫ x, ψ x * C a x = 0 := by
    rw [IC hψ]; refine Z a _ fun p q => ?_
    --> p q : ℕ  ⊢ ∫ (x : Config 17), ψ x * Of ψ p q x = ∫ (x : Config 17), ψ x * Of ψ q p x
    rw [I1 hψ hP, I1 hψ hP, real_inner_comm, iOp1, real_inner_comm, iOp1]; unfold D1 ga; sc; /-> x✝ : x✝¹ ∈ range 2  ⊢ inner ℝ ((destroy x✝¹ (l_φ p)) (embed 9 ψ)) ((destroy x✝¹ (l_φ q)) (embed 9 ψ)) = inner ℝ ((destroy x✝¹ (l_φ q)) (embed 9 ψ)) ((destroy x✝¹ (l_φ p)) (embed 9 ψ)) -/ exact real_inner_comm ..
  have Z2 (a) : ∫ x, C a x * ψ x = 0 := by simpa only [mul_comm] using Z1 a
  have RF (a) : Rapid fun x : Config 17 => (∑ i, gf a (x i)) * ψ x :=
    hψ.slow_mul (.sum _ fun i _ => (slow_gs (gt_nn a) _).comp (A := fun x : Config 17 => x i) (by fun_prop))
  have I3 (a) : ∫ x, (∑ i, gf a (x i)) * ψ x * C a x = S2 (fun p q => usg p q * gCd a (tri p q) * ga (embed 9 ψ) (fun y => gf a y * l_φ q y) (l_φ p)) := by
    have m : Measurable (gf a) := (smooth_gs _ _).continuous.measurable
    have b : ∀ y, |gf a y| ≤ 1 := gs_le (gt_nn a) _
    have Rs (s) : Rapid fun x : Config 17 => (∑ i with spin 9 i = s, gf a (x i)) * ψ x :=
      hψ.slow_mul (.sum _ fun i _ => (slow_gs (gt_nn a) _).comp (A := fun x : Config 17 => x i) (by fun_prop))
    have one (s t p q) : ∫ x, (∑ i with spin 9 i = s, gf a (x i)) * ψ x * excite 9 t (l_φ q) (l_φ p) ψ x =
        inner ℝ (number s (gf a) (destroy t (l_φ q) (embed 9 ψ))) (destroy t (l_φ p) (embed 9 ψ)) +
        if t = s then inner ℝ (destroy t (fun y => gf a y * l_φ q y) (embed 9 ψ)) (destroy t (l_φ p) (embed 9 ψ)) else 0 := by
      simp only [mul_comm _ (excite _ _ _ _ _ _)]
      --> ⊢ ∫ (x : Config 17), excite 9 t (l_φ q) (l_φ p) ψ x * ((∑ i with spin 9 i = s, gf a (x i)) * ψ x) = …
      rw [← inner_embed (pauli_excite hP _ _ _) (R _ _ _) (Rs s), ← X, ← number_embed s hψ m b, Ex, inner_create, real_inner_comm,
        number_destroy _ _ _ (l_φ_trial q).rapid m b, inner_sub_left]; /-> ⊢ inner ℝ ((destroy t (l_φ q)) ((number s (gf a)) (embed 9 ψ))) ((destroy t (l_φ p)) (embed 9 ψ)) = inner ℝ ((destroy t (l_φ q)) ((number s (gf a)) (embed 9 ψ))) ((destroy t (l_φ p)) (embed 9 ψ)) - inner ℝ (if t = s then … (embed 9 ψ) else 0) ((destroy t (l_φ p)) (embed 9 ψ)) + if t = s then inner ℝ ((destroy t fun y => gf a y * l_φ q y) (embed 9 ψ)) ((destroy t (l_φ p)) (embed 9 ψ)) else 0 -/ split_ifs <;> simp
    have two (p q) : ∫ x, (∑ i, gf a (x i)) * ψ x * Of ψ p q x = ∑ s ∈ range 2, ∑ t ∈ range 2,
        ∫ x, (∑ i with spin 9 i = s, gf a (x i)) * ψ x * excite 9 t (l_φ q) (l_φ p) ψ x := by
      have := integral_sum_mul_sum (μ := volume) (range 2) (range 2) (fun _ => 1) (fun _ => 1) fun s _ t _ => ((Rs s).mul_slow (R t p q).slow).integrable
      --> this : ∫ (x : Config 17), (∑ i ∈ range 2, 1 * ((∑ i with spin 9 i = i, gf a (x i)) * ψ x)) * ∑ j ∈ range 2, 1 * excite 9 j (l_φ q) (l_φ p) ψ x = ∑ i ∈ range 2, ∑ j ∈ range 2, (1 * ∫ (x : Config 17), (∑ i with spin 9 i = i, gf a (x i)) * ψ x * excite 9 j (l_φ q) (l_φ p) ψ x) * 1
      simp only [one_mul, mul_one] at this
      --> this : ∫ (x : Config 17), (∑ x_1 ∈ range 2, (∑ i with spin 9 i = x_1, gf a (x i)) * ψ x) * ∑ x_1 ∈ range 2, excite 9 x_1 (l_φ q) (l_φ p) ψ x = ∑ x ∈ range 2, ∑ x_1 ∈ range 2, ∫ (x_2 : Config 17), (∑ i with spin 9 i = x, gf a (x_2 i)) * ψ x_2 * excite 9 x_1 (l_φ q) (l_φ p) ψ x_2
      rw [← this]; congr 1; ext x; rw [← sum_mul, ← sum_by_spin]; /-> x : Config 17  ⊢ … = (∑ i, gf a (x i)) * ψ x * ∑ x_1 ∈ range 2, excite 9 x_1 (l_φ q) (l_φ p) ψ x -/ simp only [Of, sum_range_succ, sum_range_zero, zero_add]
    have z := Z a (fun p q => ∑ s ∈ range 2, ∑ t ∈ range 2, inner ℝ (number s (gf a) (destroy t (l_φ q) (embed 9 ψ))) (destroy t (l_φ p) (embed 9 ψ)))
      fun p q => by sc; sc; /-> p q : ℕ;  x✝² : x✝³ ∈ range 2;  x✝ : x✝¹ ∈ range 2  ⊢ inner ℝ ((number x✝³ (gf a)) ((destroy x✝¹ (l_φ q)) (embed 9 ψ))) ((destroy x✝¹ (l_φ p)) (embed 9 ψ)) = inner ℝ ((number x✝³ (gf a)) ((destroy x✝¹ (l_φ p)) (embed 9 ψ))) ((destroy x✝¹ (l_φ q)) (embed 9 ψ)) -/ rw [inner_number _ _ _ m b, real_inner_comm]
    --> z : (S2 fun p q => usg p q * gCd a (tri p q) * ∑ s ∈ range 2, ∑ t ∈ range 2, inner ℝ ((number s (gf a)) ((destroy t (l_φ q)) (embed 9 ψ))) ((destroy t (l_φ p)) (embed 9 ψ))) = 0
    rw [IC (RF a), ← sub_eq_zero, ← z]; simp only [S2, ← sum_sub_distrib]; sc; sc
    --> x✝² : x✝³ ∈ range l_n;  x✝ : x✝¹ ∈ range l_n
    --> ⊢ (usg x✝³ x✝¹ * gCd a (tri x✝³ x✝¹) * ∫ (x : Config 17), (∑ i, gf a (x i)) * ψ x * Of ψ x✝³ x✝¹ x) - usg x✝³ x✝¹ * gCd a (tri x✝³ x✝¹) * ga (embed 9 ψ) (fun y => gf a y * l_φ x✝¹ y) (l_φ x✝³) = usg x✝³ x✝¹ * gCd a (tri x✝³ x✝¹) * ∑ s ∈ range 2, ∑ t ∈ range 2, inner ℝ ((number s (gf a)) ((destroy t (l_φ x✝¹)) (embed 9 ψ))) ((destroy t (l_φ x✝³)) (embed 9 ψ))
    simp only [two, one, ga, sum_range_succ, sum_range_zero, if_true, zero_ne_one, one_ne_zero, if_false]; ring
  have I4 : ∑ a ∈ range gC, ∑ b ∈ range gC, gK a b * ∫ x, C a x * C b x = S4 fun p q r s => gV p q r s * inner ℝ (Op (embed 9 ψ) p q) (Op (embed 9 ψ) r s) := by
    have e (a b) : ∫ x, C a x * C b x = S4 fun p q r s => usg p q * gCd a (tri p q) * (usg r s * gCd b (tri r s) * inner ℝ (Op (embed 9 ψ) p q) (Op (embed 9 ψ) r s)) := by
      simp only [mul_comm (C a _)]; rw [IC (RC b)]; simp only [mul_comm (C b _)]; /-> ⊢ (S2 fun p q => usg p q * gCd a (tri p q) * ∫ (x : Config 17), Of ψ p q x * C b x) = … -/ simp only [IC (RO _ _), I2, S2, S4, mul_sum]
    have S (n) (f : ℕ → ℕ → ℕ → ℕ → ℕ → ℝ) : ∑ a ∈ range n, S4 (f a) = S4 fun p q r s => ∑ a ∈ range n, f a p q r s := by
      induction n with
      --> ⊢ ∑ a ∈ range 0, S4 (f a) = S4 fun p q r s => ∑ a ∈ range 0, f a p q r s
      | zero => simp [S4]
      --> ih : ∑ a ∈ range n, S4 (f a) = S4 fun p q r s => ∑ a ∈ range n, f a p q r s
      --> ⊢ ∑ a ∈ range (n + 1), S4 (f a) = S4 fun p q r s => ∑ a ∈ range (n + 1), f a p q r s
      | succ n ih => simp only [sum_range_succ, S4_add, ih]
    simp only [e, ← S4_mul, S]; congr 1; ext p q r s
    --> p q r s : ℕ
    --> ⊢ ∑ a ∈ range gC, ∑ a_1 ∈ range gC, gK a a_1 * (usg p q * gCd a (tri p q) * (usg r s * gCd a_1 (tri r s) * …)) = gV p q r s * inner ℝ (Op (embed 9 ψ) p q) (Op (embed 9 ψ) r s)
    simp only [gV, gV0, gKC, gsg, mul_sum, sum_mul]; sc; sc; /-> x✝² : x✝³ ∈ range gC;  x✝ : x✝¹ ∈ range gC  ⊢ gK x✝³ x✝¹ * (usg p q * gCd x✝³ (tri p q) * (usg r s * gCd x✝¹ (tri r s) * …)) = usg p q * usg r s * (gCd x✝³ (tri p q) * (gK x✝³ x✝¹ * gCd x✝¹ (tri r s))) * … -/ ring
  obtain ⟨Φ, hΦ⟩ : ∃ Φ : ℕ → Config 17 → ℝ, Φ = fun a => if a ∈ range gC then C a else fun x => gq (a - gC) * ψ x := ⟨_, rfl⟩
  have RΦ (a) : Rapid (Φ a) := by simp only [hΦ]; split_ifs; /-> h✝ : a ∈ range gC  ⊢ Rapid (C a) -/ exacts [RC a, hψ.const_mul _]
  have H := (fun (f : Config 17 → ℝ) (h : ∀ x, 0 ≤ f x) => (integral_nonneg h : 0 ≤ ∫ x, f x)) _ fun x => long_pt F x (ψ x) (Φ · x)
  --> H : 0 ≤ ∫ (x : Config 17), (∑ i, ∑ j, (kc 2 0 - KG 2 (x i - x j))) * (ψ x * ψ x) + 2 * ∑ a ∈ range gN, (∑ i, gf a (x i)) * ψ x * Φ a x + ∑ a ∈ range gN, ∑ b ∈ range gN, gK a b * (Φ a x * Φ b x)
  have j1 : Integrable fun x : Config 17 => (∑ i, ∑ j, (kc 2 0 - KG 2 (x i - x j))) * (ψ x * ψ x) :=
    ((hψ.mul_slow hψ.slow).slow_mul (.sum _ fun i _ => .sum _ fun j _ => (Slow.const _).sub (slow_KG2 2 i j))).integrable
  have j2 (a) := ((RF a).mul_slow (RΦ a).slow).integrable
  --> j2 : ∀ (a : ℕ), Integrable (fun x => (∑ i, gf a (x i)) * ψ x * Φ a x) volume
  have j3 (a b) := (((RΦ a).mul_slow (RΦ b).slow).const_mul (gK a b)).integrable
  --> j3 : ∀ (a b : ℕ), Integrable (fun x => gK a b * (Φ a x * Φ b x)) volume
  have j4 := (integrable_finsetSum (range gN) fun a _ => j2 a).const_mul 2
  --> j4 : Integrable (fun x => 2 * ∑ i ∈ range gN, (∑ i_1, gf i (x i_1)) * ψ x * Φ i x) volume
  have j5 (a) := integrable_finsetSum (range gN) fun b _ => j3 a b
  --> j5 : ∀ (a : ℕ), Integrable (fun a_1 => ∑ i ∈ range gN, gK a i * (Φ a a_1 * Φ i a_1)) volume
  rw [integral_add (j1.fun_add j4) (integrable_finsetSum _ fun a _ => j5 a), integral_add j1 j4, integral_const_mul,
    integral_finsetSum _ fun a _ => j2 a, integral_finsetSum _ fun a _ => j5 a] at H
  --> H : 0 ≤ ((∫ (a : Config 17), (∑ i, ∑ j, (kc 2 0 - KG 2 (a i - a j))) * (ψ a * ψ a)) + 2 * ∑ i ∈ range gN, ∫ (a : Config 17), (∑ i_1, gf i (a i_1)) * ψ a * Φ i a) + ∑ i ∈ range gN, ∫ (a : Config 17), ∑ i_1 ∈ range gN, gK i i_1 * (Φ i a * Φ i_1 a)
  simp only [fun a => integral_finsetSum (range gN) fun b _ => j3 a b] at H
  --> H : 0 ≤ … + ∑ x ∈ range gN, ∑ i ∈ range gN, ∫ (a : Config 17), gK x i * (Φ x a * Φ i a)
  have f1 (a) (h : a ∈ range gC) : Φ a = C a := by simp only [hΦ, h, if_true]
  have f2 (b x) : Φ (gC + b) x = gq b * ψ x := by simp [hΦ]
  have m1 (χ : Config 17 → ℝ) (b) : ∫ x, χ x * (gq b * ψ x) = gq b * ∫ x, χ x * ψ x := by simp only [mul_left_comm (χ _), integral_const_mul]
  simp +contextual only [gN, sum_range_add, f1, f2, m1] at H
  simp only [mul_assoc (gq _), integral_const_mul, m1 ψ, fun a => m1 (C a), Z1, Z2, N, mul_zero, sum_const_zero, add_zero, zero_add, I3, I4] at H
  --> H : 0 ≤ … + 2 * ((∑ x ∈ range gC, S2 fun p q => usg p q * gCd x (tri p q) * ga (embed 9 ψ) (fun y => gf x y * l_φ q y) (l_φ p)) + ∑ x ∈ range (4 * gJ), gq x * ∫ (x_1 : Config 17), (∑ i, gf (gC + x) (x_1 i)) * ψ x_1 * ψ x_1) + ((S4 fun p q r s => gV p q r s * inner ℝ (Op (embed 9 ψ) p q) (Op (embed 9 ψ) r s)) + ∑ x ∈ range (4 * gJ), ∑ x_1 ∈ range (4 * gJ), gK (gC + x) (gC + x_1) * (gq x * (gq x_1 * 1)))
  have e : gE = ∑ a ∈ range (4 * gJ), ∑ b ∈ range (4 * gJ), gK (gC + a) (gC + b) * (gq a * (gq b * 1)) := by unfold gE; sc; sc; /-> x✝³ : ℕ;  x✝² : x✝³ ∈ range (4 * gJ);  x✝¹ : ℕ;  x✝ : x✝¹ ∈ range (4 * gJ)  ⊢ gq x✝³ * gK (gC + x✝³) (gC + x✝¹) * gq x✝¹ = gK (gC + x✝³) (gC + x✝¹) * (gq x✝³ * (gq x✝¹ * 1)) -/ ring
  linarith
end W
end
end

-- Module Four
def Four.Facts : Prop :=
  (∀ «k» : ℕ, «k» < (6 : ℕ) → (((0 : ℕ) < (Numerics.«kn» ((12 : ℕ) + «k»))) ∧ (((0 : ℝ) ≤ (Numerics.«kc» ((12 : ℕ) + «k») (0 : ℕ))) ∧ (((Numerics.«kt» ((12 : ℕ) + «k») (0 : ℕ)) = (0 : ℝ)) ∧ (∀ «j» : ℕ, «j» < ((Numerics.«kn» ((12 : ℕ) + «k»)) - (1 : ℕ)) → ((0 : ℝ) < (Numerics.«kt» ((12 : ℕ) + «k») («j» + (1 : ℕ))))))))) ∧
  True
section
noncomputable section
namespace W
open QM Finset Numerics Real Filter Topology
variable {f g : Space → ℝ} {a b t : ℝ}

theorem young (h : 0 ≤ a) (p : 1 ≤ a * b) (x y : ℝ) : 2 * (y * x) ≤ a * (x * x) + b * (y * y) := by
  have : 0 < a := h.lt_of_ne (by rintro rfl; /-> h : 0 ≤ 0;  p : 1 ≤ 0 * b  ⊢ False -/ linarith)
  exact le_of_mul_le_mul_left (by nlinarith [sq_nonneg (a * x - y), mul_le_mul_of_nonneg_right p (sq_nonneg y)]) this
structure Col (u : Space → Space → ℝ) : Prop where
  cont : Continuous fun p : Space × Space => u p.2 p.1
  int : ∀ x, Integrable fun z => u z x
  bd : ∃ C, ∀ x, ∫ z, |u z x| ≤ C
theorem Col.swap {u} (h : Col u) (hf : Rapid f) {b : Space → ℝ} (hb : Continuous b) {C} (hC : ∀ z, |b z| ≤ C) :
    Integrable (fun z => (∫ x, u z x * f x) * b z) ∧ ∫ z, (∫ x, u z x * f x) * b z = ∫ x, f x * ∫ z, u z x * b z := by
  obtain ⟨D, hD⟩ := h.bd
  --> D : ℝ;  hD : ∀ (x : Space), ∫ (z : Space), |u z x| ≤ D
  have i : Integrable (fun p : Space × Space => u p.2 p.1 * f p.1) (volume.prod volume) := by
    refine (integrable_prod_iff (h.cont.measurable.mul (hf.measurable.comp measurable_fst)).aestronglyMeasurable).2 ⟨.of_forall fun x => (h.int x).mul_const (f x), ?_⟩
    --> ⊢ Integrable (fun x => ∫ (y : Space), ‖((fun p => u p.2 p.1) * f ∘ Prod.fst) (x, y)‖ ∂volume) volume
    simp only [Pi.mul_apply, Function.comp, norm_mul, integral_mul_const]
    --> ⊢ Integrable (fun x => (∫ (a : Space), ‖u a x‖ ∂volume) * ‖f x‖) volume
    exact hf.integrable.norm.bdd_mul (c := D) h.cont.norm.aestronglyMeasurable.integral_prod_right'
      (.of_forall fun x => by rw [norm_of_nonneg (by positivity)]; /-> x : Space  ⊢ ∫ (a : Space), ‖u a x‖ ∂volume ≤ D -/ exact hD x)
  have j := i.mul_bdd (g := fun p => b p.2) (hb.comp continuous_snd).aestronglyMeasurable (.of_forall fun p => hC p.2)
  --> j : Integrable (fun x => u x.2 x.1 * f x.1 * b x.2) (volume.prod volume)
  simp only [← integral_mul_const, ← integral_const_mul]
  --> ⊢ Integrable (fun z => ∫ (a : Space), u z a * f a * b z) volume ∧ ∫ (z : Space) (a : Space), u z a * f a * b z = ∫ (x : Space) (a : Space), f x * (u a x * b a)
  refine ⟨j.integral_prod_right, ?_⟩
  --> ⊢ ∫ (z : Space) (a : Space), u z a * f a * b z = ∫ (x : Space) (a : Space), f x * (u a x * b a)
  rw [← integral_integral_swap (f := fun x z => u z x * f x * b z) j]; congr 1; ext x; congr 1; ext z; /-> x z : Space  ⊢ u z x * f x * b z = f x * (u z x * b z) -/ ring
theorem row_bd {v : Space → Space → ℝ} (c : Continuous fun p : Space × Space => v p.1 p.2) (h : ∀ z y, |v z y| ≤ 1) (hg : Integrable g) :
    (Continuous fun z => ∫ y, v z y * g y) ∧ ∀ z, |∫ y, v z y * g y| ≤ ∫ y, ‖g y‖ := by
  have b (z) : ∀ᵐ y, ‖v z y * g y‖ ≤ ‖g y‖ := .of_forall fun y => by rw [norm_mul]; /-> z y : Space  ⊢ ‖v z y‖ * ‖g y‖ ≤ ‖g y‖ -/ exact mul_le_of_le_one_left (norm_nonneg _) (h z y)
  exact ⟨continuous_of_dominated (fun z => (c.comp (Continuous.prodMk_right z)).aestronglyMeasurable.mul hg.1) b hg.norm
    (.of_forall fun y => (c.comp (Continuous.prodMk_left y)).mul continuous_const), fun z => norm_integral_le_of_norm_le hg.norm (b z)⟩
theorem Col.fub {u} (hu : Col u) {v : Space → Space → ℝ} (c : Continuous fun p : Space × Space => v p.1 p.2) (h : ∀ z y, |v z y| ≤ 1)
    (hf : Rapid f) (hg : Rapid g) : Integrable (fun z => (∫ x, u z x * f x) * ∫ y, v z y * g y) ∧
    ∫ z, (∫ x, u z x * f x) * ∫ y, v z y * g y = ∫ x, f x * ∫ y, (∫ z, u z x * v z y) * g y := by
  obtain ⟨p, q⟩ := row_bd c h hg.integrable
  --> p : Continuous fun z => ∫ (y : Space), v z y * g y
  --> q : ∀ (z : Space), |∫ (y : Space), v z y * g y| ≤ ∫ (y : Space), ‖g y‖
  obtain ⟨i, e⟩ := hu.swap hf p q
  --> i : Integrable (fun z => (∫ (x : Space), u z x * f x) * ∫ (y : Space), v z y * g y) volume
  --> e : ∫ (z : Space), (∫ (x : Space), u z x * f x) * ∫ (y : Space), v z y * g y = ∫ (x : Space), f x * ∫ (z : Space), u z x * ∫ (y : Space), v z y * g y
  refine ⟨i, e.trans ?_⟩; congr 1; ext x; congr 1
  --> x : Space
  --> ⊢ ∫ (z : Space), u z x * ∫ (y : Space), v z y * g y = ∫ (y : Space), (∫ (z : Space), u z x * v z y) * g y
  simp only [← integral_mul_const, ← integral_const_mul, mul_assoc]
  --> ⊢ ∫ (z : Space) (a : Space), u z x * (v z a * g a) = ∫ (y : Space) (a : Space), u a x * (v a y * g y)
  exact integral_integral_swap ((((hu.int x).mul_prod hg.integrable).mul_bdd c.aestronglyMeasurable (.of_forall fun p => h p.1 p.2)).congr
    (.of_forall fun p => by simp only [Function.uncurry]; /-> p : Space × Space  ⊢ u p.1 x * g p.2 * v p.1 p.2 = u p.1 x * (v p.1 p.2 * g p.2) -/ ring))
theorem col_gs (h : 0 < a) : Col (gs a) :=
  ⟨by unfold gs; fun_prop, fun x => by simpa only [gs_comm a _ x] using (trial_gs h x).integrable,
    p3 (π / a), fun x => by simp only [gs_comm a _ x, abs_of_pos (gs_pos _ _ _), int_gs h, le_rfl]⟩
theorem rapid_bd (hf : Rapid f) : ∃ C, ∀ x, |f x| ≤ C := by simpa using hf.decay 0

def cas (k x : Space) : ℝ := (cos (inner ℝ x k) + sin (inner ℝ x k)) / 2
def Ha (f : Space → ℝ) (k : Space) : ℝ := ∫ x, cas k x * f x
def HF (t : ℝ) (f g : Space → ℝ) : ℝ := (∫ k, gs t 0 k * (Ha f k * Ha g k)) / (2 * π ^ 3)
theorem cas_le (k x) : |cas k x| ≤ 1 := by
  rw [cas, abs_le]; /-> ⊢ -1 ≤ (cos (inner ℝ x k) + sin (inner ℝ x k)) / 2 ∧ (cos (inner ℝ x k) + sin (inner ℝ x k)) / 2 ≤ 1 -/ constructor <;> linarith [cos_le_one (inner ℝ x k), sin_le_one (inner ℝ x k), neg_one_le_cos (inner ℝ x k), neg_one_le_sin (inner ℝ x k)]
theorem cas_cont : Continuous fun p : Space × Space => cas p.1 p.2 := by unfold cas; /-> ⊢ Continuous fun p => (cos (inner ℝ p.2 p.1) + sin (inner ℝ p.2 p.1)) / 2 -/ fun_prop
theorem slow_Ha (hf : Rapid f) : Slow (Ha f) :=
  have h := row_bd cas_cont cas_le hf.integrable; .of_bounded h.1.measurable _ h.2
theorem cas_comm (k x) : cas k x = cas x k := by simp only [cas, real_inner_comm]
theorem temp_cas (k) : Tempered (cas k) := by
  have : cas k = fun x : Space => (cos (k 0 * x 0 + k 1 * x 1 + k 2 * x 2) + sin (k 0 * x 0 + k 1 * x 1 + k 2 * x 2)) / 2 := by
    ext x; /-> x : Space  ⊢ cas k x = … -/ simp [cas, PiLp.inner_apply, Fin.sum_univ_three]
  rw [this]; /-> ⊢ Tempered fun x => (cos (k.ofLp 0 * x.ofLp 0 + k.ofLp 1 * x.ofLp 1 + k.ofLp 2 * x.ofLp 2) + sin (k.ofLp 0 * x.ofLp 0 + k.ofLp 1 * x.ofLp 1 + k.ofLp 2 * x.ofLp 2)) / 2 -/ fun_prop
theorem gs_trig (h : 0 < t) (w : Space) : ∫ k, gs t 0 k * cos (inner ℝ w k) = p3 (π / t) * exp (-(1 / (4 * t)) * ‖w‖ ^ 2) ∧
    ∫ k, gs t 0 k * sin (inner ℝ w k) = 0 := by
  have i := GaussianFourier.integrable_cexp_neg_mul_sq_norm_add (b := t) h Complex.I w
  --> i : Integrable (fun v => Complex.exp (-↑t * ↑‖v‖ ^ 2 + Complex.I * ↑(inner ℝ w v))) volume
  have e := GaussianFourier.integral_cexp_neg_mul_sq_norm_add (b := t) h Complex.I w
  --> e : ∫ (v : Space), Complex.exp (-↑t * ↑‖v‖ ^ 2 + Complex.I * ↑(inner ℝ w v)) = (↑π / ↑t) ^ (↑(Module.finrank ℝ Space) / 2) * Complex.exp (Complex.I ^ 2 * ↑‖w‖ ^ 2 / (4 * ↑t))
  have r : (π / t : ℂ) ^ (Module.finrank ℝ Space / 2 : ℂ) * Complex.exp (Complex.I ^ 2 * ‖w‖ ^ 2 / (4 * t)) =
      (p3 (π / t) * exp (-(1 / (4 * t)) * ‖w‖ ^ 2) : ℝ) := by
    rw [p3_eq (by positivity), ← rpow_natCast (√_), ← rpow_div_two_eq_sqrt _ (by positivity), Complex.ofReal_mul, Complex.ofReal_cpow (by positivity)]
    --> ⊢ … = ↑(π / t) ^ ↑(↑3 / 2) * ↑(rexp (-(1 / (4 * t)) * ‖w‖ ^ 2))
    congr 1
    --> ⊢ (↑π / ↑t) ^ (↑(Module.finrank ℝ Space) / 2) = ↑(π / t) ^ ↑(↑3 / 2)
    · simp
    --> ⊢ Complex.exp (Complex.I ^ 2 * ↑‖w‖ ^ 2 / (4 * ↑t)) = ↑(rexp (-(1 / (4 * t)) * ‖w‖ ^ 2))
    · push_cast; rw [Complex.I_sq]; congr 1; /-> ⊢ -1 * ↑‖w‖ ^ 2 / (4 * ↑t) = -(1 / (4 * ↑t)) * ↑‖w‖ ^ 2 -/ ring
  rw [r] at e
  --> e : … = ↑(p3 (π / t) * rexp (-(1 / (4 * t)) * ‖w‖ ^ 2))
  have u := integral_re i
  --> u : ∫ (x : Space), RCLike.re (Complex.exp (-↑t * ↑‖x‖ ^ 2 + Complex.I * ↑(inner ℝ w x))) = RCLike.re (∫ (x : Space), Complex.exp (-↑t * ↑‖x‖ ^ 2 + Complex.I * ↑(inner ℝ w x)))
  have v := integral_im i
  --> v : ∫ (x : Space), RCLike.im (Complex.exp (-↑t * ↑‖x‖ ^ 2 + Complex.I * ↑(inner ℝ w x))) = RCLike.im (∫ (x : Space), Complex.exp (-↑t * ↑‖x‖ ^ 2 + Complex.I * ↑(inner ℝ w x)))
  rw [e] at u v
  --> u : … = RCLike.re ↑(p3 (π / t) * rexp (-(1 / (4 * t)) * ‖w‖ ^ 2))
  --> v : … = RCLike.im ↑(p3 (π / t) * rexp (-(1 / (4 * t)) * ‖w‖ ^ 2))
  simp only [RCLike.re_to_complex, RCLike.im_to_complex, Complex.ofReal_re, Complex.ofReal_im] at u v
  --> u : ∫ (x : Space), ….re = p3 (π / t) * rexp (-(1 / (4 * t)) * ‖w‖ ^ 2)
  --> v : ∫ (x : Space), (Complex.exp (-↑t * ↑‖x‖ ^ 2 + Complex.I * ↑(inner ℝ w x))).im = 0
  constructor
  --> ⊢ ∫ (k : Space), gs t 0 k * cos (inner ℝ w k) = p3 (π / t) * rexp (-(1 / (4 * t)) * ‖w‖ ^ 2)
  · rw [← u]; /-> ⊢ … = ∫ (x : Space), (Complex.exp (-↑t * ↑‖x‖ ^ 2 + Complex.I * ↑(inner ℝ w x))).re -/ simp [Complex.exp_re, gs, sq]
  --> ⊢ ∫ (k : Space), gs t 0 k * sin (inner ℝ w k) = 0
  · refine Eq.trans ?_ v; /-> ⊢ … = ∫ (x : Space), (Complex.exp (-↑t * ↑‖x‖ ^ 2 + Complex.I * ↑(inner ℝ w x))).im -/ simp [Complex.exp_im, gs, sq]
theorem HF_eq (h : 0 < t) (hf : Rapid f) (hg : Rapid g) :
    HF t f g = p3 (1 / (4 * t) / π) * ∫ x, f x * ∫ y, gs (1 / (4 * t)) x y * g y := by
  have T := trial_gs h 0
  --> T : Trial (gs t 0)
  have I (x) : Integrable fun z => gs t 0 z * cas z x := by simp only [cas_comm _ x]; have := temp_cas x; /-> this : Tempered (cas x)  ⊢ Integrable (fun z => gs t 0 z * cas x z) volume -/ fun_prop
  have c : Col fun z x => gs t 0 z * cas z x := ⟨by unfold gs cas; fun_prop, I, ∫ z, gs t 0 z, fun x =>
    integral_mono (I x).abs T.integrable fun z => by
      --> x z : Space  ⊢ |gs t 0 z * cas z x| ≤ gs t 0 z
      simp only [abs_mul, abs_of_pos (gs_pos _ _ _)]; /-> ⊢ gs t 0 z * |cas z x| ≤ gs t 0 z -/ exact mul_le_of_le_one_right (gs_pos _ _ _).le (cas_le _ _)⟩
  have e := (c.fub cas_cont cas_le hf hg).2
  --> e : ∫ (z : Space), (∫ (x : Space), gs t 0 z * cas z x * f x) * ∫ (y : Space), cas z y * g y = ∫ (x : Space), f x * ∫ (y : Space), (∫ (z : Space), gs t 0 z * cas z x * cas z y) * g y
  have k (x y) : ∫ z, gs t 0 z * cas z x * cas z y = p3 (π / t) / 4 * gs (1 / (4 * t)) x y := by
    have this (z) : gs t 0 z * cas z x * cas z y = (gs t 0 z * cos (inner ℝ (y - x) z) + gs t 0 z * sin (inner ℝ (x + y) z)) / 4 := by
      simp only [cas, inner_sub_left, inner_add_left, cos_sub, sin_add]; /-> ⊢ gs t 0 z * ((cos (inner ℝ x z) + sin (inner ℝ x z)) / 2) * ((cos (inner ℝ y z) + sin (inner ℝ y z)) / 2) = (gs t 0 z * (cos (inner ℝ y z) * cos (inner ℝ x z) + sin (inner ℝ y z) * sin (inner ℝ x z)) + gs t 0 z * (sin (inner ℝ x z) * cos (inner ℝ y z) + cos (inner ℝ x z) * sin (inner ℝ y z))) / 4 -/ ring
    simp only [this]
    --> ⊢ ∫ (z : Space), (gs t 0 z * cos (inner ℝ (y - x) z) + gs t 0 z * sin (inner ℝ (x + y) z)) / 4 = …
    rw [integral_div, integral_add (T.integrable.mul_bdd (Continuous.aestronglyMeasurable (by fun_prop)) (.of_forall fun _ => abs_cos_le_one _))
      (T.integrable.mul_bdd (Continuous.aestronglyMeasurable (by fun_prop)) (.of_forall fun _ => abs_sin_le_one _)), (gs_trig h _).1, (gs_trig h _).2, gs]; /-> ⊢ (p3 (π / t) * rexp (-(1 / (4 * t)) * ‖y - x‖ ^ 2) + 0) / 4 = p3 (π / t) / 4 * rexp (-(1 / (4 * t)) * ‖y - x‖ ^ 2) -/ ring
  simp only [k] at e
  --> e : … = ∫ (x : Space), f x * ∫ (y : Space), p3 (π / t) / 4 * gs (1 / (4 * t)) x y * g y
  simp only [mul_assoc, integral_const_mul, mul_left_comm (f _)] at e
  --> e : ∫ (z : Space), gs t 0 z * ((∫ (a : Space), cas z a * f a) * ∫ (y : Space), cas z y * g y) = p3 (π / t) / 4 * ∫ (a : Space), f a * ∫ (a_1 : Space), gs (1 / (4 * t)) a a_1 * g a_1
  rw [HF]; unfold Ha; rw [e, mul_div_right_comm]; congr 1
  --> ⊢ p3 (π / t) / 4 / (2 * π ^ 3) = p3 (1 / (4 * t) / π)
  rw [show π / t = (2 * π) ^ 2 * (1 / (4 * t) / π) by field_simp; ring, ← p3_mul (by positivity), p3, sqrt_sq (by positivity)]
  --> ⊢ (2 * π) ^ 2 * (2 * π) * p3 (1 / (4 * t) / π) / 4 / (2 * π ^ 3) = p3 (1 / (4 * t) / π)
  field_simp; /-> ⊢ 2 ^ 2 * p3 (1 / (π * 4 * t)) = 4 * p3 (1 / (π * 4 * t)) -/ ring
theorem HF_le (h : 0 < t) (hf : Rapid f) : HF t f f ≤ ip f f := by
  rw [HF_eq h hf hf]
  --> ⊢ p3 (1 / (4 * t) / π) * ∫ (x : Space), f x * ∫ (y : Space), gs (1 / (4 * t)) x y * f y ≤ ip f f
  have p : 0 < 1 / (4 * t) := by positivity
  generalize 1 / (4 * t) = a at *
  --> a : ℝ;  p : 0 < a  ⊢ p3 (a / π) * ∫ (x : Space), f x * ∫ (y : Space), gs a x y * f y ≤ ip f f
  obtain ⟨i, e⟩ := (col_gs p).swap (f := fun x => f x * f x) (by fun_prop) (b := fun _ => 1) continuous_const fun _ => le_rfl
  --> i : Integrable (fun z => (∫ (x : Space), gs a z x * (f x * f x)) * 1) volume
  --> e : ∫ (z : Space), (∫ (x : Space), gs a z x * (f x * f x)) * 1 = ∫ (x : Space), f x * f x * ∫ (z : Space), gs a z x * 1
  have q (x) : ∫ z, gs a z x = p3 (π / a) := by simp only [gs_comm a _ x, int_gs p]
  simp only [mul_one, q, integral_mul_const] at i e
  --> i : Integrable (fun z => ∫ (x : Space), gs a z x * (f x * f x)) volume
  --> e : ∫ (z : Space) (x : Space), gs a z x * (f x * f x) = (∫ (a : Space), f a * f a) * p3 (π / a)
  have r := row_bd (v := gs a) (by unfold gs; fun_prop) (gs_le p.le) hf.integrable
  --> r : (Continuous fun z => ∫ (y : Space), gs a z y * f y) ∧ ∀ (z : Space), |∫ (y : Space), gs a z y * f y| ≤ ∫ (y : Space), ‖f y‖
  have : ∫ x, 2 * (f x * ∫ y, gs a x y * f y) ≤ ∫ x, (p3 (π / a) * (f x * f x) + ∫ y, gs a x y * (f y * f y)) := by
    refine integral_mono ((hf.mul_slow (.of_bounded r.1.measurable _ r.2)).const_mul 2).integrable (Integrable.add (by fun_prop) i) fun x => ?_
    --> x : Space
    --> ⊢ 2 * (f x * ∫ (y : Space), gs a x y * f y) ≤ p3 (π / a) * (f x * f x) + ∫ (y : Space), gs a x y * (f y * f y)
    have T := trial_gs p x
    --> T : Trial (gs a x)
    simp only
    rw [← int_gs p x, ← integral_mul_const, ← integral_const_mul, ← integral_const_mul, ← integral_add (by fun_prop) (by fun_prop)]
    --> ⊢ ∫ (a_1 : Space), 2 * (f x * (gs a x a_1 * f a_1)) ≤ ∫ (a_1 : Space), gs a x a_1 * (f x * f x) + gs a x a_1 * (f a_1 * f a_1)
    exact integral_mono (by fun_prop) (by fun_prop) fun y => by nlinarith [mul_nonneg (gs_pos a x y).le (sq_nonneg (f x - f y))]
  rw [integral_add (by fun_prop) i, e, integral_const_mul, integral_const_mul] at this
  --> this : 2 * ∫ (a_1 : Space), f a_1 * ∫ (y : Space), gs a a_1 y * f y ≤ (p3 (π / a) * ∫ (a : Space), f a * f a) + (∫ (a : Space), f a * f a) * p3 (π / a)
  have o : p3 (a / π) * p3 (π / a) = 1 := by rw [p3_mul (by positivity), show a / π * (π / a) = 1 by field_simp]; /-> ⊢ p3 1 = 1 -/ simp [p3]
  rw [← one_mul (ip f f), ← o, mul_assoc, ip]
  --> ⊢ … ≤ p3 (a / π) * (p3 (π / a) * ∫ (x : Space), f x * f x)
  exact mul_le_mul_of_nonneg_left (by linarith) (p3_pos (by positivity)).le
theorem Ha_pd (hf : Trial f) (j k) : Ha (pd (unit j) f) (-k) = k j * Ha f k := by
  rw [Ha, by_parts (temp_cas _) hf, Ha, ← integral_neg, ← integral_const_mul]; congr 1; ext x
  --> x : Space  ⊢ -(pd (unit j) (cas (-k)) x * f x) = k.ofLp j * (cas k x * f x)
  have d : HasDerivAt (fun t : ℝ => inner ℝ x (-k) + t * -k j) (-k j) 0 := (hasDerivAt_mul_const _).const_add _
  have := (d.cos.add d.sin).div_const 2
  --> this : HasDerivAt (fun x_1 => ((fun x_2 => cos (inner ℝ x (-k) + x_2 * -k.ofLp j)) + fun x_2 => sin (inner ℝ x (-k) + x_2 * -k.ofLp j)) x_1 / 2) ((-sin (inner ℝ x (-k) + 0 * -k.ofLp j) * -k.ofLp j + cos (inner ℝ x (-k) + 0 * -k.ofLp j) * -k.ofLp j) / 2) 0
  rw [pd_of_line (f := cas (-k)) (by
      --> ⊢ DifferentiableAt ℝ (cas (-k)) x
      have : Differentiable ℝ fun x : Space => inner ℝ x (-k) := differentiable_id.inner ℝ (differentiable_const _)
      exact ((this x).cos.add (this x).sin).mul_const _)
    (this.congr_of_eventuallyEq (.of_forall fun t => by
      --> t : ℝ
      --> ⊢ (fun t => cas (-k) (x + t • unit j)) t = (fun x_1 => ((fun x_2 => cos (inner ℝ x (-k) + x_2 * -k.ofLp j)) + fun x_2 => sin (inner ℝ x (-k) + x_2 * -k.ofLp j)) x_1 / 2) t
      simp only [cas, inner_add_left, real_inner_smul_left, unit, EuclideanSpace.inner_single_left]; /-> ⊢ (cos (inner ℝ x (-k) + t * ((starRingEnd ℝ) 1 * (-k).ofLp j)) + sin (inner ℝ x (-k) + t * ((starRingEnd ℝ) 1 * (-k).ofLp j))) / 2 = ((fun x_1 => cos (inner ℝ x (-k) + x_1 * -k.ofLp j)) + fun x_1 => sin (inner ℝ x (-k) + x_1 * -k.ofLp j)) t / 2 -/ simp))]
  --> ⊢ -((-sin (inner ℝ x (-k) + 0 * -k.ofLp j) * -k.ofLp j + cos (inner ℝ x (-k) + 0 * -k.ofLp j) * -k.ofLp j) / 2 * f x) = k.ofLp j * (cas k x * f x)
  simp [cas]; /-> ⊢ -((-(sin (inner ℝ x k) * k.ofLp j) + -(cos (inner ℝ x k) * k.ofLp j)) / 2 * f x) = k.ofLp j * ((cos (inner ℝ x k) + sin (inner ℝ x k)) / 2 * f x) -/ ring
theorem HF_kin (h : 0 < t) (hf : Trial f) : (∫ k, ‖k‖ ^ 2 * (gs t 0 k * (Ha f k * Ha f k))) / (2 * π ^ 3) ≤ 2 * kn2 f f := by
  have T := trial_gs h 0
  --> T : Trial (gs t 0)
  have S := slow_Ha hf.rapid
  --> S : Slow (Ha f)
  simp only [EuclideanSpace.real_norm_sq_eq, sum_mul]
  --> ⊢ (∫ (k : Space), ∑ i, k.ofLp i ^ 2 * (gs t 0 k * (Ha f k * Ha f k))) / (2 * π ^ 3) ≤ 2 * kn2 f f
  rw [integral_finsetSum _ fun j _ => by fun_prop, sum_div, kn2, mul_sum]
  --> ⊢ ∑ i, (∫ (a : Space), a.ofLp i ^ 2 * (gs t 0 a * (Ha f a * Ha f a))) / (2 * π ^ 3) ≤ ∑ i, 2 * ((∫ (x : Space), pd (unit i) f x * pd (unit i) f x) / 2)
  refine sum_le_sum fun j _ => ?_
  --> j : Fin 3;  x✝ : j ∈ univ
  --> ⊢ (∫ (a : Space), a.ofLp j ^ 2 * (gs t 0 a * (Ha f a * Ha f a))) / (2 * π ^ 3) ≤ 2 * ((∫ (x : Space), pd (unit j) f x * pd (unit j) f x) / 2)
  rw [mul_div_cancel₀ _ two_ne_zero]
  --> ⊢ … ≤ ∫ (x : Space), pd (unit j) f x * pd (unit j) f x
  refine le_of_eq_of_le ?_ (HF_le h (Rapid.pd hf (unit j)))
  --> ⊢ … = HF t (pd (unit j) f) (pd (unit j) f)
  rw [HF, ← integral_neg_eq_self fun k => gs t 0 k * _]; congr 2; ext k
  --> k : Space
  --> ⊢ k.ofLp j ^ 2 * (gs t 0 k * (Ha f k * Ha f k)) = gs t 0 (-k) * (Ha (pd (unit j) f) (-k) * Ha (pd (unit j) f) (-k))
  simp only [Ha_pd hf, gs, sub_zero, norm_neg]; /-> ⊢ k.ofLp j ^ 2 * (rexp (-t * ‖k‖ ^ 2) * (Ha f k * Ha f k)) = rexp (-t * ‖k‖ ^ 2) * (k.ofLp j * Ha f k * (k.ofLp j * Ha f k)) -/ ring
theorem HF_gs (h : 0 < t) (ha : 0 < a) (A) (hf : Trial f) :
    HF t f (gs a A) = p3 (1 / (1 + 4 * a * t)) * ∫ x, gs (a / (1 + 4 * a * t)) A x * f x := by
  rw [HF_eq h hf.rapid (trial_gs ha A).rapid]
  --> ⊢ p3 (1 / (4 * t) / π) * ∫ (x : Space), f x * ∫ (y : Space), gs (1 / (4 * t)) x y * gs a A y = …
  simp only [int_gs2 (by positivity : 0 < 1 / (4 * t) + a), gov_gs, mul_comm (f _), mul_assoc (p3 _), integral_const_mul]
  --> ⊢ p3 (1 / (4 * t) / π) * (p3 (π / (1 / (4 * t) + a)) * ∫ (a_1 : Space), gs (1 / (4 * t) * a / (1 / (4 * t) + a)) A a_1 * f a_1) = …
  rw [← mul_assoc, p3_mul (by positivity)]; congr 2
  --> ⊢ 1 / (4 * t) / π * (π / (1 / (4 * t) + a)) = 1 / (1 + 4 * a * t)
  · field_simp
  --> ⊢ (fun a_1 => …) = fun x => gs (a / (1 + 4 * a * t)) A x * f x
  · ext x; congr 2; /-> x : Space  ⊢ 1 / (4 * t) * a / (1 / (4 * t) + a) = a / (1 + 4 * a * t) -/ field_simp
theorem bil_HF (h : 0 < t) : Bil (HF t) := by
  refine ⟨fun f g => by simp only [HF, mul_comm (Ha f _)], fun {n c f u} hf hu => ?_⟩
  --> n : ℕ;  c : ℕ → ℝ;  f : ℕ → Space → ℝ;  u : Space → ℝ;  hf : ∀ (i : ℕ), Trial (f i);  hu : Trial u
  --> ⊢ HF t (lc n c f) u = ∑ i ∈ range n, c i * HF t (f i) u
  have e (k) : Ha (lc n c f) k = ∑ i ∈ range n, c i * Ha (f i) k := by
    have := temp_cas k
    --> this : Tempered (cas k)
    simp only [Ha, mul_comm (cas _ _)]; /-> ⊢ ∫ (x : Space), lc n c f x * cas k x = ∑ x ∈ range n, c x * ∫ (x_1 : Space), f x x_1 * cas k x_1 -/ exact Calculus.integral_sum_mul _ _ fun i _ => by fun_prop
  simp only [HF, e, ← mul_div_assoc, ← sum_div, mul_left_comm (gs t 0 _)]; congr 1
  --> ⊢ ∫ (k : Space), (∑ i ∈ range n, c i * Ha (f i) k) * (gs t 0 k * Ha u k) = ∑ i ∈ range n, c i * ∫ (k : Space), Ha (f i) k * (gs t 0 k * Ha u k)
  exact Calculus.integral_sum_mul _ _ fun i _ => (((trial_gs h 0).rapid.mul_slow (slow_Ha hu.rapid)).slow_mul (slow_Ha (hf i).rapid)).integrable
theorem HF_conv {s : ℝ} (hs : 0 < s) (ht : 0 < t) (hf : Trial f) :
    Integrable (fun z => ip (gs (1 / (4 * s)) z) f * ip (gs (1 / (4 * t)) z) f) ∧
    p3 (1 / (4 * s) / π) * p3 (1 / (4 * t) / π) * ∫ z, ip (gs (1 / (4 * s)) z) f * ip (gs (1 / (4 * t)) z) f = HF (s + t) f f := by
  obtain ⟨i, e⟩ := (col_gs (a := 1 / (4 * s)) (by positivity)).fub (v := gs (1 / (4 * t))) (by unfold gs; fun_prop) (gs_le (by positivity)) hf.rapid hf.rapid
  --> i : Integrable (fun z => (∫ (x : Space), gs (1 / (4 * s)) z x * f x) * ∫ (y : Space), gs (1 / (4 * t)) z y * f y) volume
  --> e : ∫ (z : Space), (∫ (x : Space), gs (1 / (4 * s)) z x * f x) * ∫ (y : Space), gs (1 / (4 * t)) z y * f y = ∫ (x : Space), f x * ∫ (y : Space), (∫ (z : Space), gs (1 / (4 * s)) z x * gs (1 / (4 * t)) z y) * f y
  refine ⟨i, ?_⟩
  --> ⊢ p3 (1 / (4 * s) / π) * p3 (1 / (4 * t) / π) * ∫ (z : Space), ip (gs (1 / (4 * s)) z) f * ip (gs (1 / (4 * t)) z) f = HF (s + t) f f
  have k (x y) : ∫ z, gs (1 / (4 * s)) z x * gs (1 / (4 * t)) z y = p3 (π / (1 / (4 * s) + 1 / (4 * t))) * gs (1 / (4 * (s + t))) x y := by
    conv_lhs => simp only [gs_comm _ _ x, gs_comm _ _ y]
    --> ⊢ ∫ (z : Space), gs (1 / (4 * s)) x z * gs (1 / (4 * t)) y z = …
    rw [int_gs2 (by positivity), gov_gs, gs_comm]; congr 2; field_simp; /-> ⊢ s + t = t + s -/ ring
  unfold ip; rw [e, HF_eq (add_pos hs ht) hf.rapid hf.rapid, p3_mul (by positivity)]
  --> ⊢ p3 (1 / (4 * s) / π * (1 / (4 * t) / π)) * ∫ (x : Space), f x * ∫ (y : Space), (∫ (z : Space), gs (1 / (4 * s)) z x * gs (1 / (4 * t)) z y) * f y = p3 (1 / (4 * (s + t)) / π) * ∫ (x : Space), f x * ∫ (y : Space), gs (1 / (4 * (s + t))) x y * f y
  simp only [k, mul_assoc (p3 _), integral_const_mul, mul_left_comm (f _)]
  --> ⊢ … * (p3 (π / (1 / (4 * s) + 1 / (4 * t))) * ∫ (a : Space), f a * ∫ (a_1 : Space), gs (1 / (4 * (s + t))) a a_1 * f a_1) = …
  rw [← mul_assoc, p3_mul (by positivity)]; congr 2; field_simp; ring
theorem gs_lim (hf : Integrable f) (A) {e : ℝ → ℝ} (c : ContinuousAt e 0) (p : ∀ t > 0, 0 ≤ e t) :
    Tendsto (fun t => ∫ x, gs (e t) A x * f x) (𝓝[>] 0) (𝓝 (∫ x, gs (e 0) A x * f x)) :=
  tendsto_integral_filter_of_dominated_convergence (fun x => ‖f x‖) (.of_forall fun t => (smooth_gs _ _).continuous.aestronglyMeasurable.mul hf.1)
    (eventually_nhdsWithin_of_forall fun t ht => .of_forall fun x => by rw [norm_mul]; /-> ⊢ ‖gs (e t) A x‖ * ‖f x‖ ≤ ‖f x‖ -/ exact mul_le_of_le_one_left (norm_nonneg _) (gs_le (p t ht) _ _))
    hf.norm (.of_forall fun x => (ContinuousAt.tendsto (f := fun t => gs (e t) A x * f x) (by unfold gs; fun_prop)).mono_left nhdsWithin_le_nhds)
theorem gs_add (a b A x) : gs (a + b) A x = gs a A x * gs b A x := by simp only [gs, ← exp_add]; congr 1; ring

def RF (k : ℕ) (f g : Space → ℝ) : ℝ := ∑ j ∈ range (kn k - 1), kc k (j + 1) * HF (kt k (j + 1)) f g
def QF (k : ℕ) (f g : Space → ℝ) : ℝ := 2 * |kb k| * kn2 f g + kc k 0 * ip f g + RF k f g
def Mult (k : ℕ) : Prop := 0 < kn k ∧ 0 ≤ kc k 0 ∧ kt k 0 = 0 ∧ ∀ j < kn k - 1, 0 < kt k (j + 1)
theorem Bil.add {B C} (b : Bil B) (c : Bil C) : Bil fun f g => B f g + C f g :=
  ⟨fun f g => by rw [b.comm, c.comm], fun h u => by simp only [b.left h u, c.left h u, mul_add, sum_add_distrib]⟩
theorem Bil.mul {B} (b : Bil B) (c : ℝ) : Bil fun f g => c * B f g :=
  ⟨fun f g => by rw [b.comm], fun h u => by simp only [b.left h u, mul_sum, mul_left_comm]⟩
theorem Bil.sum {B : ℕ → _} (n) (b : ∀ i < n, Bil (B i)) : Bil fun f g => ∑ i ∈ range n, B i f g := by
  induction n with
  --> b : ∀ i < 0, Bil (B i)  ⊢ Bil fun f g => ∑ i ∈ range 0, B i f g
  | zero => exact ⟨by simp, by simp⟩
  --> ih : (∀ i < n, Bil (B i)) → Bil fun f g => ∑ i ∈ range n, B i f g;  b : ∀ i < n + 1, Bil (B i)
  --> ⊢ Bil fun f g => ∑ i ∈ range (n + 1), B i f g
  | succ n ih => simpa only [sum_range_succ] using (ih fun i h => b i (by omega)).add (b n (by omega))
theorem Mult.bil {k} (m : Mult k) : Bil (QF k) :=
  ((bil_kn2.mul _).add (bil_ip.mul _)).add (.sum _ fun j hj => (bil_HF (m.2.2.2 j hj)).mul _)
theorem Mult.gs {k} (m : Mult k) (ha : 0 < a) (hb : 0 < b) (A B) : QF k (gs a A) (gs b B) = qmat k a b (‖A - B‖ ^ 2) := by
  rw [QF, kn2_gs ha hb, ip, int_gs2 (add_pos ha hb), qmat]; congr 1
  --> ⊢ RF k (W.gs a A) (W.gs b B) = qmat0 k (a + b) (a * b) (-(a * b * ‖A - B‖ ^ 2))
  refine sum_congr rfl fun j hj => ?_
  --> j : ℕ;  hj : j ∈ range (kn k - 1)
  --> ⊢ kc k (j + 1) * HF (kt k (j + 1)) (W.gs a A) (W.gs b B) = kc k (j + 1) * hmat (a + b) (a * b) (-(a * b * ‖A - B‖ ^ 2)) (kt k (j + 1))
  have := m.2.2.2 j (mem_range.1 hj)
  --> this : 0 < kt k (j + 1)
  rw [HF_gs this hb B (trial_gs ha A), int_gs2 (by positivity), gov, ← mul_assoc (p3 _), p3_mul (by positivity), norm_sub_rev]
  --> ⊢ kc k (j + 1) * (p3 (1 / (1 + 4 * b * kt k (j + 1)) * (π / (b / (1 + 4 * b * kt k (j + 1)) + a))) * rexp (-(b / (1 + 4 * b * kt k (j + 1)) * a / (b / (1 + 4 * b * kt k (j + 1)) + a)) * ‖A - B‖ ^ 2)) = …
  simp only [hmat]; /-> ⊢ … = kc k (j + 1) * (p3 (π * (1 / (a + b + 4 * (a * b) * kt k (j + 1)))) * rexp (-(a * b * ‖A - B‖ ^ 2) * (1 / (a + b + 4 * (a * b) * kt k (j + 1))))) -/ congr 3 <;> field_simp <;> ring
theorem Mult.le {k} (m : Mult k) (z : ka k = 0 ∧ kd k = 0) (h : 0 < t) (hf : Trial f) :
    Integrable (fun x => kf k (‖x‖ ^ 2) * (W.gs t 0 x * (Ha f x * Ha f x))) ∧
    (∫ x, kf k (‖x‖ ^ 2) * (W.gs t 0 x * (Ha f x * Ha f x))) / (2 * π ^ 3) ≤
      2 * |kb k| * kn2 f f + kc k 0 * ip f f + ∑ j ∈ range (kn k - 1), kc k (j + 1) * HF (t + kt k (j + 1)) f f := by
  have T := trial_gs h 0
  --> T : Trial (W.gs t 0)
  have T' (j) := trial_gs (a := t + kt k (j + 1)) (by linarith [kt_nn k (j + 1)]) 0
  --> T' : ∀ (j : ℕ), Trial (W.gs (t + kt k (j + 1)) 0)
  have S := slow_Ha hf.rapid
  --> S : Slow (Ha f)
  have e (x) : kf k (‖x‖ ^ 2) * (W.gs t 0 x * (Ha f x * Ha f x)) = |kb k| * (‖x‖ ^ 2 * (W.gs t 0 x * (Ha f x * Ha f x))) +
      kc k 0 * (W.gs t 0 x * (Ha f x * Ha f x)) + ∑ j ∈ range (kn k - 1), kc k (j + 1) * (W.gs (t + kt k (j + 1)) 0 x * (Ha f x * Ha f x)) := by
    have u (j) : kc k (j + 1) * (W.gs (t + kt k (j + 1)) 0 x * (Ha f x * Ha f x)) =
        kc k (j + 1) * exp (-kt k (j + 1) * ‖x‖ ^ 2) * (W.gs t 0 x * (Ha f x * Ha f x)) := by
      rw [gs_add]; simp only [W.gs, sub_zero]; /-> ⊢ kc k (j + 1) * (rexp (-t * ‖x‖ ^ 2) * rexp (-kt k (j + 1) * ‖x‖ ^ 2) * (Ha f x * Ha f x)) = … * (rexp (-t * ‖x‖ ^ 2) * (Ha f x * Ha f x)) -/ ring
    simp only [u, ← sum_mul]
    --> ⊢ … = … + (∑ i ∈ range (kn k - 1), kc k (i + 1) * rexp (-kt k (i + 1) * ‖x‖ ^ 2)) * (W.gs t 0 x * (Ha f x * Ha f x))
    rw [kf, kg, z.1, z.2, ← Nat.sub_add_cancel m.1, sum_range_succ', m.2.2.1]; simp; /-> ⊢ (∑ x_1 ∈ range (kn k - 1), kc k (x_1 + 1) * rexp (-(kt k (x_1 + 1) * ‖x‖ ^ 2)) + kc k 0 + |kb k| * ‖x‖ ^ 2) * (W.gs t 0 x * (Ha f x * Ha f x)) = … + (∑ x_1 ∈ range (kn k - 1), kc k (x_1 + 1) * rexp (-(kt k (x_1 + 1) * ‖x‖ ^ 2))) * (W.gs t 0 x * (Ha f x * Ha f x)) -/ ring
  simp only [e]
  refine ⟨by fun_prop, ?_⟩
  --> ⊢ (∫ (x : Space), |kb k| * (‖x‖ ^ 2 * (W.gs t 0 x * (Ha f x * Ha f x))) + kc k 0 * (W.gs t 0 x * (Ha f x * Ha f x)) + ∑ j ∈ range (kn k - 1), kc k (j + 1) * (W.gs (t + kt k (j + 1)) 0 x * (Ha f x * Ha f x))) / (2 * π ^ 3) ≤ …
  rw [integral_add (by fun_prop) (by fun_prop), integral_add (by fun_prop) (by fun_prop), integral_finsetSum _ fun _ _ => by fun_prop]
  --> ⊢ (((∫ (a : Space), |kb k| * (‖a‖ ^ 2 * (W.gs t 0 a * (Ha f a * Ha f a)))) + ∫ (a : Space), kc k 0 * (W.gs t 0 a * (Ha f a * Ha f a))) + ∑ i ∈ range (kn k - 1), ∫ (a : Space), kc k (i + 1) * (W.gs (t + kt k (i + 1)) 0 a * (Ha f a * Ha f a))) / (2 * π ^ 3) ≤ …
  simp only [integral_const_mul, add_div, sum_div, mul_div_assoc]
  --> ⊢ |kb k| * ((∫ (a : Space), ‖a‖ ^ 2 * (W.gs t 0 a * (Ha f a * Ha f a))) / (2 * π ^ 3)) + kc k 0 * ((∫ (a : Space), W.gs t 0 a * (Ha f a * Ha f a)) / (2 * π ^ 3)) + ∑ x ∈ range (kn k - 1), kc k (x + 1) * ((∫ (a : Space), W.gs (t + kt k (x + 1)) 0 a * (Ha f a * Ha f a)) / (2 * π ^ 3)) ≤ …
  refine add_le_add (add_le_add ?_ (mul_le_mul_of_nonneg_left (HF_le h hf.rapid) m.2.1)) le_rfl
  --> ⊢ |kb k| * ((∫ (a : Space), ‖a‖ ^ 2 * (W.gs t 0 a * (Ha f a * Ha f a))) / (2 * π ^ 3)) ≤ 2 * |kb k| * kn2 f f
  linarith [mul_le_mul_of_nonneg_left (HF_kin h hf) (abs_nonneg (kb k))]
def PL (g : Space → ℝ) : Prop := Trial g ∧ ∀ f, Trial f → Tendsto (fun t => HF t f g) (𝓝[>] 0) (𝓝 (ip g f))
theorem pl_gs (ha : 0 < a) (A) : PL (gs a A) := by
  refine ⟨trial_gs ha A, fun f hf => ?_⟩
  --> f : Space → ℝ;  hf : Trial f  ⊢ Tendsto (fun t => HF t f (gs a A)) (𝓝[>] 0) (𝓝 (ip (gs a A) f))
  have u := gs_lim hf.integrable A (e := fun t => a / (1 + 4 * a * t)) (by fun_prop (disch := simp)) fun t h => by positivity
  --> u : Tendsto (fun t => ∫ (x : Space), gs (a / (1 + 4 * a * t)) A x * f x) (𝓝[>] 0) (𝓝 (∫ (x : Space), gs (a / (1 + 4 * a * 0)) A x * f x))
  have v : ContinuousAt (fun t => p3 (1 / (1 + 4 * a * t))) 0 := by unfold p3; /-> ⊢ ContinuousAt (fun t => 1 / (1 + 4 * a * t) * √(1 / (1 + 4 * a * t))) 0 -/ fun_prop (disch := simp)
  have w := ((v.tendsto.mono_left (nhdsWithin_le_nhds (s := Set.Ioi 0))).mul u).congr' (eventually_nhdsWithin_of_forall (s := Set.Ioi 0) fun t h => (HF_gs h ha A hf).symm)
  --> w : Tendsto (fun t => HF t f (gs a A)) (𝓝[>] 0) (𝓝 (p3 (1 / (1 + 4 * a * 0)) * ∫ (x : Space), gs (a / (1 + 4 * a * 0)) A x * f x))
  simpa [p3, ip] using w
theorem pl_lc {n c} {g : ℕ → Space → ℝ} (h : ∀ i, PL (g i)) : PL (lc n c g) := by
  have T (i) := (h i).1
  --> T : ∀ (i : ℕ), Trial (g i)
  refine ⟨trial_lc T, fun f hf => ?_⟩
  --> f : Space → ℝ;  hf : Trial f  ⊢ Tendsto (fun t => HF t f (lc n c g)) (𝓝[>] 0) (𝓝 (ip (lc n c g) f))
  rw [ip_lc T hf]
  --> ⊢ Tendsto (fun t => HF t f (lc n c g)) (𝓝[>] 0) (𝓝 (∑ i ∈ range n, c i * ip (g i) f))
  exact (tendsto_finsetSum _ fun i _ => ((h i).2 f hf).const_mul (c i)).congr'
    (eventually_nhdsWithin_of_forall fun t h => ((bil_HF h).right T hf).symm)
theorem duality (K : Ker.Facts) {k} (hk : k < 8) (m : Mult (2 * k + 2)) (m' : Mult (2 * k + 3))
    (z : ka (2 * k + 2) = 0 ∧ kd (2 * k + 2) = 0) (z' : ka (2 * k + 3) = 0 ∧ kd (2 * k + 3) = 0) (hf : Trial f) (hg : PL g) :
    2 * ip g f ≤ QF (2 * k + 2) f f + QF (2 * k + 3) g g := by
  have L {k f} (m : Mult k) (hf : Trial f) : Tendsto (fun t => 2 * |kb k| * kn2 f f + kc k 0 * ip f f +
      ∑ j ∈ range (kn k - 1), kc k (j + 1) * HF (t + kt k (j + 1)) f f) (𝓝[>] 0) (𝓝 (QF k f f)) := by
    refine (tendsto_finsetSum _ fun j hj => Tendsto.const_mul _ (Tendsto.div_const ?_ _)).const_add _
    --> j : ℕ;  hj : j ∈ range (kn k - 1)
    --> ⊢ Tendsto (fun t => ∫ (k_1 : Space), gs (t + kt k (j + 1)) 0 k_1 * (Ha f k_1 * Ha f k_1)) (𝓝[>] 0) (𝓝 (∫ (k_1 : Space), gs (kt k (j + 1)) 0 k_1 * (Ha f k_1 * Ha f k_1)))
    have T := trial_gs (m.2.2.2 j (mem_range.1 hj)) 0
    --> T : Trial (gs (kt k (j + 1)) 0)
    have S := slow_Ha hf.rapid
    --> S : Slow (Ha f)
    have o (x) : gs 0 0 x = 1 := by simp [gs]
    simpa only [gs_add, mul_assoc, id, o, one_mul] using
      gs_lim (f := fun x => gs (kt k (j + 1)) 0 x * (Ha f x * Ha f x)) (by fun_prop) 0 continuousAt_id fun _ => le_of_lt
  refine le_of_tendsto_of_tendsto ((hg.2 f hf).const_mul 2) ((L m hf).add (L m' hg.1)) (eventually_nhdsWithin_of_forall fun t (h : 0 < t) => ?_)
  --> t : ℝ;  h : 0 < t
  --> ⊢ (fun x => 2 * HF x f g) t ≤ (fun x => 2 * |kb (2 * k + 2)| * kn2 f f + kc (2 * k + 2) 0 * ip f f + ∑ j ∈ range (kn (2 * k + 2) - 1), kc (2 * k + 2) (j + 1) * HF (x + kt (2 * k + 2) (j + 1)) f f + (2 * |kb (2 * k + 3)| * kn2 g g + kc (2 * k + 3) 0 * ip g g + ∑ j ∈ range (kn (2 * k + 3) - 1), kc (2 * k + 3) (j + 1) * HF (x + kt (2 * k + 3) (j + 1)) g g)) t
  obtain ⟨i, u⟩ := m.le z h hf
  --> i : Integrable (fun x => kf (2 * k + 2) (‖x‖ ^ 2) * (gs t 0 x * (Ha f x * Ha f x))) volume
  --> u : (∫ (x : Space), kf (2 * k + 2) (‖x‖ ^ 2) * (gs t 0 x * (Ha f x * Ha f x))) / (2 * π ^ 3) ≤ 2 * |kb (2 * k + 2)| * kn2 f f + kc (2 * k + 2) 0 * ip f f + ∑ j ∈ range (kn (2 * k + 2) - 1), kc (2 * k + 2) (j + 1) * HF (t + kt (2 * k + 2) (j + 1)) f f
  obtain ⟨j, v⟩ := m'.le z' h hg.1
  --> j : Integrable (fun x => kf (2 * k + 3) (‖x‖ ^ 2) * (gs t 0 x * (Ha g x * Ha g x))) volume
  --> v : (∫ (x : Space), kf (2 * k + 3) (‖x‖ ^ 2) * (gs t 0 x * (Ha g x * Ha g x))) / (2 * π ^ 3) ≤ 2 * |kb (2 * k + 3)| * kn2 g g + kc (2 * k + 3) 0 * ip g g + ∑ j ∈ range (kn (2 * k + 3) - 1), kc (2 * k + 3) (j + 1) * HF (t + kt (2 * k + 3) (j + 1)) g g
  refine le_trans ?_ (add_le_add u v)
  --> ⊢ (fun x => 2 * HF x f g) t ≤ (∫ (x : Space), kf (2 * k + 2) (‖x‖ ^ 2) * (gs t 0 x * (Ha f x * Ha f x))) / (2 * π ^ 3) + (∫ (x : Space), kf (2 * k + 3) (‖x‖ ^ 2) * (gs t 0 x * (Ha g x * Ha g x))) / (2 * π ^ 3)
  have T := trial_gs h 0
  --> T : Trial (gs t 0)
  have S := slow_Ha hf.rapid
  --> S : Slow (Ha f)
  have S' := slow_Ha hg.1.rapid
  --> S' : Slow (Ha g)
  beta_reduce
  --> ⊢ 2 * HF t f g ≤ …
  rw [← add_div, ← integral_add i j, HF, ← mul_div_assoc, ← integral_const_mul]
  --> ⊢ (∫ (a : Space), 2 * (gs t 0 a * (Ha f a * Ha g a))) / (2 * π ^ 3) ≤ (∫ (a : Space), kf (2 * k + 2) (‖a‖ ^ 2) * (gs t 0 a * (Ha f a * Ha f a)) + kf (2 * k + 3) (‖a‖ ^ 2) * (gs t 0 a * (Ha g a * Ha g a))) / (2 * π ^ 3)
  refine div_le_div_of_nonneg_right (integral_mono_ae (by fun_prop) (i.add j) ?_) (by positivity)
  --> ⊢ (fun a => 2 * (gs t 0 a * (Ha f a * Ha g a))) ≤ᵐ[volume] fun a => …
  filter_upwards [volume.ae_ne (0 : Space)] with x hx
  --> x : Space;  hx : x ≠ 0
  --> ⊢ 2 * (gs t 0 x * (Ha f x * Ha g x)) ≤ kf (2 * k + 2) (‖x‖ ^ 2) * (gs t 0 x * (Ha f x * Ha f x)) + kf (2 * k + 3) (‖x‖ ^ 2) * (gs t 0 x * (Ha g x * Ha g x))
  have p : 0 < ‖x‖ ^ 2 := by positivity
  linarith [mul_le_mul_of_nonneg_left (young (kf_nn K (by omega) p) (kf_prod K hk p) (Ha f x) (Ha g x)) (gs_pos t 0 x).le]
end W
end
end

-- Module Wave
def Wave.Facts : Prop :=
  ((((Numerics.«kn» (14 : ℕ)) - (1 : ℕ)) = (((Numerics.«wS») * (Numerics.«wJ»)) * (Numerics.«wJ»))) ∧ (∀ «i» : ℕ, «i» < (((Numerics.«wS») * (Numerics.«wJ»)) * (Numerics.«wJ»)) → (((Numerics.«kc» (14 : ℕ) («i» + (1 : ℕ))) = (-(((Numerics.«wL» ((«i» / (Numerics.«wJ»)) / … (the rest restates the numerics in Lean)
section
noncomputable section
namespace W
open QM Finset Numerics Real
theorem wt_pos (s j) : 0 < wt s j := by unfold wt; /-> ⊢ 0 < if 0 < wt0 s j then wt0 s j else 1 -/ split_ifs <;> simp [*]
theorem wa_pos (s j) : 0 < wa s j := by have := wt_pos s j; unfold wa; /-> this : 0 < wt s j  ⊢ 0 < 1 / (4 * wt s j) -/ positivity
theorem za_pos (s a j) : 0 < za s a j := by have := wa_pos s j; have := l_a_pos a; unfold za; /-> this✝ : 0 < wa s j;  this : 0 < l_a a  ⊢ 0 < wa s j * l_a a / (wa s j + l_a a) -/ positivity
theorem ww_pos (e) : 0 < ww e := exp_pos _
theorem ea_pos (e j k) : 0 < ea e j k ∧ 0 < et e j k := by
  have := wa_pos (ws e) j; have := wa_pos (ws e) k; have := ww_pos e; unfold ea et wsg; /-> this✝¹ : 0 < wa (ws e) j;  this✝ : 0 < wa (ws e) k;  this : 0 < ww e  ⊢ 0 < wa (ws e) j * ww e / (wa (ws e) j + wa (ws e) k + ww e) ∧ 0 < wa (ws e) j * wa (ws e) k / (wa (ws e) j + wa (ws e) k + ww e) -/ constructor <;> positivity
def xi (s : ℕ) (z : Space) : Space → ℝ := lc wJ (wc s) fun j => gs (wa s j) z
def zχ (s a : ℕ) : Space → ℝ := lc wJ (zc s a) fun j => gs (za s a j) (l_P a)
def ze (s p : ℕ) : Space → ℝ := lc l_K (wU p) (zχ s)
def la (s : ℕ) (z : Space) : Space → ℝ := lc l_n (ze s · z) l_φ
def xq (s : ℕ) (z x : Space) := xi s z x - la s z x
def xc (s : ℕ) (z x : Space) := xi s z x + la s z x
def xn (s : ℕ) (z : Space) : ℝ := 0.000001 + ip (xc s z) (xc s z)
def wP (e : ℕ) := pt (wp e 1) (wp e 2) (wp e 3)
def om (e : ℕ) := gs (ww e) (wP e)
@[fun_prop] theorem xi_trial (s z) : Trial (xi s z) := trial_lc fun j => trial_gs (wa_pos s j) z
@[fun_prop] theorem zχ_trial (s a) : Trial (zχ s a) := trial_lc fun j => trial_gs (za_pos s a j) _
@[fun_prop] theorem ze_trial (s p) : Trial (ze s p) := trial_lc (zχ_trial s)
@[fun_prop] theorem la_trial (s z) : Trial (la s z) := trial_lc l_φ_trial
@[fun_prop] theorem om_trial (e) : Trial (om e) := trial_gs (ww_pos e) _
theorem xq_trial (s z) : Trial (xq s z) := (xi_trial s z).sub (la_trial s z)
theorem xc_trial (s z) : Trial (xc s z) := (xi_trial s z).add (la_trial s z)
theorem Bil.lin {B} (b : Bil B) {u f g w : Space → ℝ} (c d : ℝ) (hf : Trial f) (hg : Trial g) (hw : Trial w)
    (h : ∀ x, u x = c * f x + d * g x) : B u w = c * B f w + d * B g w := by
  have : u = lc 2 (fun i => if i = 0 then c else d) fun i => if i = 0 then f else g := by ext x; /-> x : Space  ⊢ u x = lc 2 (fun i => if i = 0 then c else d) (fun i => if i = 0 then f else g) x -/ simp [lc, sum_range_succ, h]
  rw [this, b.left (fun i => by split_ifs <;> assumption) hw]; /-> ⊢ ∑ i ∈ range 2, (if i = 0 then c else d) * B (if i = 0 then f else g) w = c * B f w + d * B g w -/ simp [sum_range_succ]
theorem Bil.sq {B} (b : Bil B) {u f g : Space → ℝ} (c d : ℝ) (hf : Trial f) (hg : Trial g)
    (h : ∀ x, u x = c * f x + d * g x) : B u u = c ^ 2 * B f f + 2 * c * d * B f g + d ^ 2 * B g g := by
  rw [b.lin c d hf hg (by rw [funext h]; fun_prop) h, b.comm f u, b.comm g u, b.lin c d hf hg hf h, b.lin c d hf hg hg h, b.comm g f]; /-> ⊢ c * (c * B f f + d * B f g) + d * (c * B f g + d * B g g) = c ^ 2 * B f f + 2 * c * d * B f g + d ^ 2 * B g g -/ ring
theorem ip_nn (f) : 0 ≤ ip f f := integral_nonneg fun _ => mul_self_nonneg _
theorem xn_pos (s z) : 0 < xn s z := by have := ip_nn (xc s z); unfold xn; /-> this : 0 ≤ ip (xc s z) (xc s z)  ⊢ 0 < 1e-6 + ip (xc s z) (xc s z) -/ positivity
theorem zχ_eq (s a z) : ip (xi s z) (l_χ a) = zχ s a z := by
  rw [xi, ip_lc (fun j => trial_gs (wa_pos s j) z) (l_χ_trial a)]
  --> ⊢ ∑ i ∈ range wJ, wc s i * ip (gs (wa s i) z) (l_χ a) = zχ s a z
  refine sum_congr rfl fun j _ => ?_
  --> j : ℕ;  x✝ : j ∈ range wJ
  --> ⊢ wc s j * ip (gs (wa s j) z) (l_χ a) = zc s a j * (fun j => gs (za s a j) (l_P a)) j z
  rw [ip, l_χ, int_gs2 (add_pos (wa_pos s j) (l_a_pos a)), gov_gs, ← mul_assoc]; /-> ⊢ wc s j * p3 (π / (wa s j + l_a a)) * gs (wa s j * l_a a / (wa s j + l_a a)) (l_P a) z = … -/ rfl
theorem xn_eq (E : EriL.Facts) (s z) : xn s z = zx s + ∑ a ∈ range l_K, ∑ b ∈ range l_K, zM a b * (zχ s a z * zχ s b z) := by
  have T (j) := trial_gs (wa_pos s j) z
  --> T : ∀ (j : ℕ), Trial (gs (wa s j) z)
  have a : 0.000001 + ip (xi s z) (xi s z) = zx s := by
    rw [xi, bil_ip.both T T]; simp only [ip, int_gs2 (add_pos (wa_pos s _) (wa_pos s _)), sub_self, norm_zero, zx]; /-> ⊢ 1e-6 + ∑ x ∈ range wJ, wc s x * ∑ x_1 ∈ range wJ, wc s x_1 * gov (wa s x) (wa s x_1) (0 ^ 2) = 1e-6 + ∑ j ∈ range wJ, wc s j * ∑ k ∈ range wJ, wc s k * gov (wa s j) (wa s k) 0 -/ simp
  have b : ip (xi s z) (la s z) = ∑ p ∈ range l_n, ze s p z * ∑ b ∈ range l_K, l_C p b * zχ s b z := by
    rw [la, ip_lc' l_φ_trial (xi_trial s z)]; /-> ⊢ ∑ i ∈ range l_n, ze s i z * ip (xi s z) (l_φ i) = … -/ simp only [l_φ, ip_lc' l_χ_trial (xi_trial s z), zχ_eq]
  have c : ip (la s z) (la s z) = ∑ p ∈ range l_n, ze s p z * ze s p z := by
    rw [la, bil_ip.both l_φ_trial l_φ_trial]; refine sum_congr rfl fun p hp => ?_
    --> p : ℕ;  hp : p ∈ range l_n
    --> ⊢ ze s p z * ∑ j ∈ range l_n, ze s j z * ip (l_φ p) (l_φ j) = ze s p z * ze s p z
    rw [sum_congr rfl fun q hq => by rw [l_orth E (mem_range.1 hp) (mem_range.1 hq)]]; /-> ⊢ ze s p z * ∑ q ∈ range l_n, ze s q z * dl p q = ze s p z * ze s p z -/ simp [dl, hp]
  have d : ∑ a ∈ range l_K, ∑ b ∈ range l_K, zM a b * (zχ s a z * zχ s b z) = 2 * ip (xi s z) (la s z) + ip (la s z) (la s z) := by
    rw [b, c, mul_sum, ← sum_add_distrib]; simp only [zM, sum_mul]
    --> ⊢ ∑ x ∈ range l_K, ∑ b ∈ range l_K, ∑ i ∈ range l_n, wU i x * (2 * l_C i b + wU i b) * (zχ s x z * zχ s b z) = ∑ x ∈ range l_n, (2 * (ze s x z * ∑ b ∈ range l_K, l_C x b * zχ s b z) + ze s x z * ze s x z)
    rw [sum_congr rfl fun _ _ => sum_comm, sum_comm]; sc
    --> x✝ : x✝¹ ∈ range l_n
    --> ⊢ ∑ x ∈ range l_K, ∑ x_1 ∈ range l_K, wU x✝¹ x * (2 * l_C x✝¹ x_1 + wU x✝¹ x_1) * (zχ s x z * zχ s x_1 z) = 2 * (ze s x✝¹ z * ∑ b ∈ range l_K, l_C x✝¹ b * zχ s b z) + ze s x✝¹ z * ze s x✝¹ z
    simp only [ze, lc, sum_mul_sum]; simp only [mul_sum, ← sum_add_distrib]; sc; sc; /-> x✝⁴ : x✝⁵ ∈ range l_n;  x✝² : x✝³ ∈ range l_K;  x✝ : x✝¹ ∈ range l_K  ⊢ wU x✝⁵ x✝³ * (2 * l_C x✝⁵ x✝¹ + wU x✝⁵ x✝¹) * (zχ s x✝³ z * zχ s x✝¹ z) = 2 * (wU x✝⁵ x✝³ * zχ s x✝³ z * (l_C x✝⁵ x✝¹ * zχ s x✝¹ z)) + wU x✝⁵ x✝³ * zχ s x✝³ z * (wU x✝⁵ x✝¹ * zχ s x✝¹ z) -/ ring
  rw [xn, bil_ip.sq 1 1 (xi_trial s z) (la_trial s z) fun x => by simp [xc]]; /-> ⊢ 1e-6 + (1 ^ 2 * ip (xi s z) (xi s z) + 2 * 1 * 1 * ip (xi s z) (la s z) + 1 ^ 2 * ip (la s z) (la s z)) = … -/ linarith
theorem xn_slow (E : EriL.Facts) (s) : Slow (xn s) := by rw [funext (xn_eq E s)]; /-> ⊢ Slow fun x => zx s + ∑ a ∈ range l_K, ∑ b ∈ range l_K, zM a b * (zχ s a x * zχ s b x) -/ fun_prop
theorem zI_eq (s a b) {w : ℝ} (h : 0 < w) (x y z) : ipv (gs w (pt x y z)) (zχ s a) (zχ s b) = zI s w x y z a b := by
  rw [zχ, zχ, (bil_ipv (trial_gs h _).weight).both (fun j => trial_gs (za_pos s a j) _) (fun j => trial_gs (za_pos s b j) _)]
  --> ⊢ ∑ i ∈ range wJ, zc s a i * ∑ j ∈ range wJ, zc s b j * ipv (gs w (pt x y z)) (gs (za s a i) (l_P a)) (gs (za s b j) (l_P b)) = zI s w x y z a b
  refine sum_congr rfl fun j _ => ?_; rw [mul_sum]; refine sum_congr rfl fun k _ => ?_
  --> j : ℕ;  x✝¹ : j ∈ range wJ;  k : ℕ;  x✝ : k ∈ range wJ
  --> ⊢ zc s a j * (zc s b k * ipv (gs w (pt x y z)) (gs (za s a j) (l_P a)) (gs (za s b k) (l_P b))) = zp s a b j k 0 * gov w (zp s a b j k 4) (ds x y z (zp s a b j k 1) (zp s a b j k 2) (zp s a b j k 3))
  have p := add_pos (za_pos s a j) (za_pos s b k)
  --> p : 0 < za s a j + za s b k
  simp only [ipv, gs_mul p, mul_left_comm (gs w _ _), integral_const_mul, int_gs2 (add_pos h p), l_P, pt_mid, pt_ds]
  --> ⊢ zc s a j * (zc s b k * (rexp (-(za s a j * za s b k / (za s a j + za s b k)) * ds (l_x a) (l_y a) (l_z a) (l_x b) (l_y b) (l_z b)) * gov w (za s a j + za s b k) (ds x y z (md (za s a j) (l_x a) (za s b k) (l_x b)) (md (za s a j) (l_y a) (za s b k) (l_y b)) (md (za s a j) (l_z a) (za s b k) (l_z b))))) = …
  simp [zp, l_r]; /-> ⊢ zc s a j * (zc s b k * (rexp (-(za s a j * za s b k / (za s a j + za s b k) * …)) * …)) = zc s a j * zc s b k * rexp (-(za s a j * za s b k / (za s a j + za s b k) * ds (l_x a) (l_y a) (l_z a) (l_x b) (l_y b) (l_z b))) * gov w (za s a j + za s b k) (ds x y z (md (za s a j) (l_x a) (za s b k) (l_x b)) (md (za s a j) (l_y a) (za s b k) (l_y b)) (md (za s a j) (l_z a) (za s b k) (l_z b))) -/ ring
theorem zN_eq (E : EriL.Facts) (s) {w : ℝ} (h : 0 < w) (x y z) : ∫ v, xn s v * gs w (pt x y z) v = zN s w x y z := by
  have T := trial_gs h (pt x y z)
  --> T : Trial (gs w (pt x y z))
  simp only [xn_eq E, add_mul, sum_mul, mul_assoc (zM _ _)]
  --> ⊢ ∫ (v : Space), zx s * gs w (pt x y z) v + ∑ x_1 ∈ range l_K, ∑ x_2 ∈ range l_K, zM x_1 x_2 * (zχ s x_1 v * zχ s x_2 v * gs w (pt x y z) v) = zN s w x y z
  simp (disch := fun_prop) only [integral_add, integral_finsetSum, integral_const_mul]
  --> ⊢ (zx s * ∫ (a : Space), gs w (pt x y z) a) + ∑ x_1 ∈ range l_K, ∑ x_2 ∈ range l_K, zM x_1 x_2 * ∫ (a : Space), zχ s x_1 a * zχ s x_2 a * gs w (pt x y z) a = zN s w x y z
  rw [int_gs h, sum_half, zN]; congr 1; sc; sc
  --> x✝² : x✝³ ∈ range l_K;  x✝ : x✝¹ ∈ range (x✝³ + 1)
  --> ⊢ hw x✝³ x✝¹ * ((zM x✝³ x✝¹ * ∫ (a : Space), zχ s x✝³ a * zχ s x✝¹ a * gs w (pt x y z) a) + zM x✝¹ x✝³ * ∫ (a : Space), zχ s x✝¹ a * zχ s x✝³ a * gs w (pt x y z) a) = hw x✝³ x✝¹ * ((zM x✝³ x✝¹ + zM x✝¹ x✝³) * zI s w x y z x✝³ x✝¹)
  rw [← zI_eq _ _ _ h, ipv, add_mul]; /-> ⊢ … = hw x✝³ x✝¹ * ((zM x✝³ x✝¹ * ∫ (x_1 : Space), gs w (pt x y z) x_1 * (zχ s x✝³ x_1 * zχ s x✝¹ x_1)) + zM x✝¹ x✝³ * ∫ (x_1 : Space), gs w (pt x y z) x_1 * (zχ s x✝³ x_1 * zχ s x✝¹ x_1)) -/ congr 4 <;> ext v <;> ring

def tp (f g : Space → ℝ) (y : Config 2) : ℝ := f (y 0) * g (y 1)
def i2 (f u : Config 2 → ℝ) : ℝ := ∫ y, f y * u y
def v2 (f g : Config 2 → ℝ) : ℝ := i2 f fun y => KG 3 (y 0 - y 1) * g y
theorem tp_rapid {f g} (hf : Trial f) (hg : Trial g) : Rapid (tp f g) := hf.rapid.pair hg.rapid
theorem rapid_lc {n c} {f : ℕ → Config 2 → ℝ} (h : ∀ i, Rapid (f i)) : Rapid (lc n c f) := .sum _ fun i _ => (h i).const_mul _
theorem i2_lc {n c u} {f : ℕ → Config 2 → ℝ} (h : ∀ i, Rapid (f i)) (hu : Rapid u) : i2 (lc n c f) u = ∑ i ∈ range n, c i * i2 (f i) u :=
  Calculus.integral_sum_mul _ _ fun i _ => ((h i).mul_slow hu.slow).integrable
theorem v2_comm (f g) : v2 f g = v2 g f := by unfold v2 i2; congr 1; ext y; /-> y : Config 2  ⊢ f y * (fun y => KG 3 (y 0 - y 1) * g y) y = g y * (fun y => KG 3 (y 0 - y 1) * f y) y -/ ring
theorem v2_lc {n c u} {f : ℕ → Config 2 → ℝ} (h : ∀ i, Rapid (f i)) (hu : Rapid u) : v2 (lc n c f) u = ∑ i ∈ range n, c i * v2 (f i) u :=
  i2_lc h (hu.slow_mul (slow_KG2 3 0 1))
theorem v2_lc' {n c u} {f : ℕ → Config 2 → ℝ} (h : ∀ i, Rapid (f i)) (hu : Rapid u) : v2 u (lc n c f) = ∑ i ∈ range n, c i * v2 u (f i) := by
  simp only [v2_comm u, v2_lc h hu]
def ecg (a : ℝ) (A : Space) (b : ℝ) (B : Space) (t : ℝ) (y : Config 2) : ℝ := tp (gs a A) (gs b B) y * gs t (y 0) (y 1)
theorem ecg_rapid {a b t : ℝ} (ha : 0 < a) (hb : 0 < b) (ht : 0 ≤ t) (A B) : Rapid (ecg a A b B t) :=
  (tp_rapid (trial_gs ha A) (trial_gs hb B)).mul_slow (.of_bounded (by unfold gs; fun_prop) 1 fun _ => gs_le ht _ _)
theorem ecg_int {a b t : ℝ} (ha : 0 < a) (hb : 0 < b) (ht : 0 ≤ t) (A B) :
    ∫ y, KG 3 (y 0 - y 1) * ecg a A b B t y = ev2 a b t (‖A - B‖ ^ 2) := by
  have e (y : Config 2) : KG 3 (y 0 - y 1) * ecg a A b B t y = ∑ i ∈ range (kn 3), kc 3 i * ecg a A b B (kt 3 i + t) y := by
    rw [KG_comm, KG_eq, sum_mul]; sc; simp only [ecg, gs_add]; /-> x✝¹ : ℕ;  x✝ : x✝¹ ∈ range (kn 3)  ⊢ kc 3 x✝¹ * gs (kt 3 x✝¹) (y 0) (y 1) * (tp (gs a A) (gs b B) y * gs t (y 0) (y 1)) = kc 3 x✝¹ * (tp (gs a A) (gs b B) y * (gs (kt 3 x✝¹) (y 0) (y 1) * gs t (y 0) (y 1))) -/ ring
  have p (i) := add_nonneg (kt_nn 3 i) ht
  --> p : ∀ (i : ℕ), 0 ≤ kt 3 i + t
  simp only [e]; rw [integral_finsetSum _ fun i _ => ((ecg_rapid ha hb (p i) A B).const_mul _).integrable, ev2, ev1, mul_sum]
  --> ⊢ ∑ i ∈ range (kn 3), ∫ (a_1 : Config 2), kc 3 i * ecg a A b B (kt 3 i + t) a_1 = ∑ i ∈ range (kn 3), p3 pi2 * (kc 3 i * ev0 (a * b) (a + b) (kt 3 i + t) (-(a * b * ‖A - B‖ ^ 2)))
  refine sum_congr rfl fun i _ => ?_
  --> i : ℕ;  x✝ : i ∈ range (kn 3)
  --> ⊢ ∫ (a_1 : Config 2), kc 3 i * ecg a A b B (kt 3 i + t) a_1 = p3 pi2 * (kc 3 i * ev0 (a * b) (a + b) (kt 3 i + t) (-(a * b * ‖A - B‖ ^ 2)))
  have := p i; generalize kt 3 i + t = T at this
  --> T : ℝ;  this : 0 ≤ T
  --> ⊢ ∫ (a_1 : Config 2), kc 3 i * ecg a A b B T a_1 = p3 pi2 * (kc 3 i * ev0 (a * b) (a + b) T (-(a * b * ‖A - B‖ ^ 2)))
  rw [integral_const_mul, (integral_two_particles (ecg_rapid ha hb this A B).integrable).1]
  --> ⊢ kc 3 i * ∫ (y : Space) (z : Space), ecg a A b B T ![y, z] = …
  simp only [ecg, tp, Matrix.cons_val_zero, Matrix.cons_val_one, mul_assoc (gs a _ _), mul_comm (gs b _ _), integral_const_mul, int_gs2 (by positivity : 0 < T + b)]
  --> ⊢ kc 3 i * ∫ (y : Space), gs a A y * gov T b (‖y - B‖ ^ 2) = …
  rw [int_gs3 ha hb this, mul_left_comm (p3 pi2)]; simp only [ev0]
  --> ⊢ kc 3 i * (p3 (π * π / (a * b + T * (a + b))) * rexp (-(a * b * T / (a * b + T * (a + b))) * ‖A - B‖ ^ 2)) = kc 3 i * (p3 pi2 * (p3 (1 / (a * b + T * (a + b))) * rexp (-(a * b * ‖A - B‖ ^ 2) * T * (1 / (a * b + T * (a + b))))))
  rw [← mul_assoc (p3 pi2), pi2, p3_mul (by positivity)]; /-> ⊢ … = kc 3 i * (p3 (π * π * (1 / (a * b + T * (a + b)))) * …) -/ congr 3 <;> ring
theorem ev3_eq (e) {c d t a b u : ℝ} (hc : 0 < c) (hd : 0 < d) (ht : 0 ≤ t + u) (ha : 0 < a) (hb : 0 < b) (x y z x' y' z') :
    v2 (ecg c (wP e) d (wP e) t) (ecg a (pt x y z) b (pt x' y' z') u) = ev3 e c d (t + u) a x y z b x' y' z' := by
  simp only [ev3, ← pt_ds, ← pt_mid]
  --> ⊢ … = rexp (-(c * a / (c + a)) * ‖pt (wp e 1) (wp e 2) (wp e 3) - pt x y z‖ ^ 2) * rexp (-(d * b / (d + b)) * ‖pt (wp e 1) (wp e 2) (wp e 3) - pt x' y' z'‖ ^ 2) * ev2 (c + a) (d + b) (t + u) (‖mid c (pt (wp e 1) (wp e 2) (wp e 3)) a (pt x y z) - mid d (pt (wp e 1) (wp e 2) (wp e 3)) b (pt x' y' z')‖ ^ 2)
  rw [← ecg_int (add_pos hc ha) (add_pos hd hb) ht, ← integral_const_mul]; unfold v2 i2; congr 1; ext v
  --> v : Config 2
  --> ⊢ ecg c (wP e) d (wP e) t v * (fun y_1 => KG 3 (y_1 0 - y_1 1) * ecg a (pt x y z) b (pt x' y' z') u y_1) v = … * (KG 3 (v 0 - v 1) * ecg (c + a) (mid c (pt (wp e 1) (wp e 2) (wp e 3)) a (pt x y z)) (d + b) (mid d (pt (wp e 1) (wp e 2) (wp e 3)) b (pt x' y' z')) (t + u) v)
  have p := congrArg₂ (· * ·) (gs_mul (add_pos hc ha) (wP e) (pt x y z) (v 0)) (gs_mul (add_pos hd hb) (wP e) (pt x' y' z') (v 1))
  --> p : gs c (wP e) (v 0) * gs a (pt x y z) (v 0) * (gs d (wP e) (v 1) * gs b (pt x' y' z') (v 1)) = rexp (-(c * a / (c + a)) * ‖wP e - pt x y z‖ ^ 2) * gs (c + a) (mid c (wP e) a (pt x y z)) (v 0) * (rexp (-(d * b / (d + b)) * ‖wP e - pt x' y' z'‖ ^ 2) * gs (d + b) (mid d (wP e) b (pt x' y' z')) (v 1))
  simp only [ecg, tp, gs_add t u, wP] at p ⊢
  --> ⊢ gs c (pt (wp e 1) (wp e 2) (wp e 3)) (v 0) * gs d (pt (wp e 1) (wp e 2) (wp e 3)) (v 1) * gs t (v 0) (v 1) * (KG 3 (v 0 - v 1) * (gs a (pt x y z) (v 0) * gs b (pt x' y' z') (v 1) * gs u (v 0) (v 1))) = … * (KG 3 (v 0 - v 1) * (gs (c + a) … (v 0) * gs (d + b) … (v 1) * (gs t (v 0) (v 1) * gs u (v 0) (v 1))))
  linear_combination KG 3 (v 0 - v 1) * gs t (v 0) (v 1) * gs u (v 0) (v 1) * p
def ge0 (e j k : ℕ) := ecg (ea e j k) (wP e) (ea e k j) (wP e) (et e j k)
def ge (e : ℕ) := lc wJ (fun _ => 1) fun j => lc wJ (ec e j) (ge0 e j)
theorem ge0_rapid (e j k) : Rapid (ge0 e j k) := ecg_rapid (ea_pos ..).1 (ea_pos ..).1 (ea_pos ..).2.le _ _
theorem ge_rapid (e) : Rapid (ge e) := rapid_lc fun j => rapid_lc (ge0_rapid e j)
theorem v2_ge (e) {u} (h : Rapid u) : v2 (ge e) u = ∑ j ∈ range wJ, ∑ k ∈ range wJ, ec e j k * v2 (ge0 e j k) u := by
  rw [ge, v2_lc (fun j => rapid_lc (ge0_rapid e j)) h]; /-> ⊢ ∑ i ∈ range wJ, 1 * v2 (lc wJ (ec e i) (ge0 e i)) u = … -/ simp only [one_mul, v2_lc (ge0_rapid e _) h]
theorem ev4_eq (e) {a b u : ℝ} (hu : 0 ≤ u) (ha : 0 < a) (hb : 0 < b) (x y z x' y' z') :
    v2 (ge e) (ecg a (pt x y z) b (pt x' y' z') u) = ev4 e u a x y z b x' y' z' := by
  rw [v2_ge e (ecg_rapid ha hb hu _ _), ev4]; sc; sc
  --> x✝² : x✝³ ∈ range wJ;  x✝ : x✝¹ ∈ range wJ
  --> ⊢ ec e x✝³ x✝¹ * v2 (ge0 e x✝³ x✝¹) … = ec e x✝³ x✝¹ * ev3 e (ea e x✝³ x✝¹) (ea e x✝¹ x✝³) (et e x✝³ x✝¹ + u) a x y z b x' y' z'
  rw [ge0, ev3_eq e (ea_pos ..).1 (ea_pos ..).1 (add_nonneg (ea_pos ..).2.le hu) ha hb]
theorem ge_eq (e y) : ge e y = ∫ z, om e z * tp (xi (ws e) z) (xi (ws e) z) y := by
  have s (z x) : xi (ws e) z x = xi (ws e) x z := by simp only [xi, lc, gs_comm _ z]
  have T (x j) := trial_gs (wa_pos (ws e) j) x
  --> T : ∀ (x : Space) (j : ℕ), Trial (gs (wa (ws e) j) x)
  trans ipv (om e) (xi (ws e) (y 0)) (xi (ws e) (y 1))
  swap
  --> ⊢ ipv (om e) (xi (ws e) (y 0)) (xi (ws e) (y 1)) = ∫ (z : Space), om e z * tp (xi (ws e) z) (xi (ws e) z) y
  · unfold ipv; congr 1; ext z; /-> z : Space  ⊢ om e z * (xi (ws e) (y 0) z * xi (ws e) (y 1) z) = om e z * tp (xi (ws e) z) (xi (ws e) z) y -/ rw [tp, s z, s z]
  --> ⊢ ge e y = ipv (om e) (xi (ws e) (y 0)) (xi (ws e) (y 1))
  rw [xi, xi, (bil_ipv (om_trial e).weight).both (T _) (T _)]
  --> ⊢ ge e y = ∑ i ∈ range wJ, wc (ws e) i * ∑ j ∈ range wJ, wc (ws e) j * ipv (om e) (gs (wa (ws e) i) (y 0)) (gs (wa (ws e) j) (y 1))
  simp only [ge, lc, one_mul, mul_sum]; refine sum_congr rfl fun j _ => sum_congr rfl fun k _ => ?_
  --> j : ℕ;  x✝¹ : j ∈ range wJ;  k : ℕ;  x✝ : k ∈ range wJ
  --> ⊢ ec e j k * ge0 e j k y = wc (ws e) j * (wc (ws e) k * ipv (om e) (gs (wa (ws e) j) (y 0)) (gs (wa (ws e) k) (y 1)))
  have a := wa_pos (ws e) j; have b := wa_pos (ws e) k; have c := ww_pos e
  --> a : 0 < wa (ws e) j;  b : 0 < wa (ws e) k;  c : 0 < ww e
  simp only [ipv, om, gs_mul (add_pos a b), mul_left_comm (gs (ww e) _ _), integral_const_mul, int_gs2 (add_pos c (add_pos a b))]
  --> ⊢ ec e j k * ge0 e j k y = wc (ws e) j * (wc (ws e) k * (rexp (-(wa (ws e) j * wa (ws e) k / (wa (ws e) j + wa (ws e) k)) * ‖y 0 - y 1‖ ^ 2) * gov (ww e) (wa (ws e) j + wa (ws e) k) (‖wP e - mid (wa (ws e) j) (y 0) (wa (ws e) k) (y 1)‖ ^ 2)))
  rw [gov, add_comm (ww e), mul_left_comm (exp _), ec, mul_assoc, mul_assoc]; congr 3
  --> ⊢ ge0 e j k y = … * rexp (-(ww e * (wa (ws e) j + wa (ws e) k) / (wa (ws e) j + wa (ws e) k + ww e)) * … ^ 2)
  simp only [ge0, ecg, tp, gs, ← exp_add, ea, et, wsg]; congr 1
  --> ⊢ -(wa (ws e) j * ww e / (wa (ws e) j + wa (ws e) k + ww e)) * ‖y 0 - wP e‖ ^ 2 + -(wa (ws e) k * ww e / (wa (ws e) k + wa (ws e) j + ww e)) * ‖y 1 - wP e‖ ^ 2 + -(wa (ws e) j * wa (ws e) k / (wa (ws e) j + wa (ws e) k + ww e)) * ‖y 1 - y 0‖ ^ 2 = … * ‖y 0 - y 1‖ ^ 2 + … * …
  simp only [mid, EuclideanSpace.real_norm_sq_eq, Fin.sum_univ_three, PiLp.sub_apply, PiLp.add_apply, PiLp.smul_apply, smul_eq_mul]
  rw [add_comm (wa _ k)]; field_simp; ring
theorem xi_cont (s) : Continuous fun p : Space × Space => xi s p.1 p.2 := by unfold xi lc gs; /-> ⊢ Continuous fun p => ∑ i ∈ range wJ, wc s i * (fun j x => rexp (-wa s j * ‖x - p.1‖ ^ 2)) i p.2 -/ fun_prop
theorem i2_ge (e) {u} (h : Rapid u) : Integrable (fun z => om e z * i2 (tp (xi (ws e) z) (xi (ws e) z)) u) ∧
    ∫ z, om e z * i2 (tp (xi (ws e) z) (xi (ws e) z)) u = i2 (ge e) u := by
  have b (z x) : ‖xi (ws e) z x‖ ≤ ∑ j ∈ range wJ, ‖wc (ws e) j‖ :=
    by unfold xi lc; refine norm_sum_le_of_le _ fun j _ => ?_; rw [norm_mul]; /-> j : ℕ;  x✝ : j ∈ range wJ  ⊢ ‖wc (ws e) j‖ * ‖(fun j => gs (wa (ws e) j) z) j x‖ ≤ ‖wc (ws e) j‖ -/ exact mul_le_of_le_one_right (norm_nonneg _) (gs_le (wa_pos _ _).le _ _)
  have i : Integrable (Function.uncurry fun z y => om e z * (tp (xi (ws e) z) (xi (ws e) z) y * u y)) (volume.prod volume) :=
    (((om_trial e).integrable.mul_prod h.integrable).mul_bdd (g := fun p => tp (xi (ws e) p.1) (xi (ws e) p.1) p.2)
      (Continuous.aestronglyMeasurable (by unfold tp xi lc gs; fun_prop)) (.of_forall fun p => norm_mul_le_of_le (b _ _) (b _ _))).congr
      (.of_forall fun p => by simp only [Function.uncurry]; /-> p : Space × Config 2  ⊢ om e p.1 * u p.2 * tp (xi (ws e) p.1) (xi (ws e) p.1) p.2 = om e p.1 * (tp (xi (ws e) p.1) (xi (ws e) p.1) p.2 * u p.2) -/ ring)
  simp only [i2, ge_eq, ← integral_const_mul, ← integral_mul_const, mul_assoc]
  --> ⊢ Integrable (fun z => ∫ (a : Config 2), om e z * (tp (xi (ws e) z) (xi (ws e) z) a * u a)) volume ∧ ∫ (z : Space) (a : Config 2), om e z * (tp (xi (ws e) z) (xi (ws e) z) a * u a) = ∫ (y : Config 2) (a : Space), om e a * (tp (xi (ws e) a) (xi (ws e) a) y * u y)
  exact ⟨i.integral_prod_left, integral_integral_swap i⟩
theorem tp_lc (n c d) (f : ℕ → Space → ℝ) : tp (lc n c f) (lc n d f) = lc n c fun a => lc n d fun b => tp (f a) (f b) := by
  ext y; simp only [tp, lc, sum_mul]; sc; simp only [mul_sum]; sc; /-> y : Config 2;  x✝² : x✝³ ∈ range n;  x✝ : x✝¹ ∈ range n  ⊢ c x✝³ * f x✝³ (y 0) * (d x✝¹ * f x✝¹ (y 1)) = c x✝³ * (d x✝¹ * (f x✝³ (y 0) * f x✝¹ (y 1))) -/ ring
def pe (I : ℕ) := tp (l_φ (I / l_n)) (l_φ (I % l_n))
theorem pe_rapid (I) : Rapid (pe I) := tp_rapid (l_φ_trial _) (l_φ_trial _)
theorem of_sym {f g : ℕ → ℕ → ℝ} (s : ∀ a b, f a b = f b a) (h : ∀ a b, b ≤ a → f a b = g a b) (a b) : f a b = g (max a b) (min a b) := by
  rcases le_total a b with l | l
  · rw [max_eq_right l, min_eq_left l, s, h _ _ l]
  · rw [max_eq_left l, min_eq_right l, h _ _ l]
theorem pull {n m : ℕ} (A c d : ℕ → ℝ) (F : ℕ → ℕ → ℕ → ℝ) : ∑ e ∈ range n, A e * ∑ a ∈ range m, c a * ∑ b ∈ range m, d b * F e a b =
    ∑ a ∈ range m, c a * ∑ b ∈ range m, d b * ∑ e ∈ range n, A e * F e a b := by
  simp only [mul_sum]; rw [sum_comm]; sc; rw [sum_comm]; sc; sc; /-> x✝⁴ : x✝⁵ ∈ range m;  x✝² : x✝³ ∈ range m;  x✝ : x✝¹ ∈ range n  ⊢ A x✝¹ * (c x✝⁵ * (d x✝³ * F x✝¹ x✝⁵ x✝³)) = c x✝⁵ * (d x✝³ * (A x✝¹ * F x✝¹ x✝⁵ x✝³)) -/ ring
theorem wO_eq (m I) : ∑ e ∈ range wE, wA m e * ipv (om e) (ze (ws e) (I / l_n)) (ze (ws e) (I % l_n)) = wO m I := by
  have h (e) := of_sym (f := fun a b => ipv (om e) (zχ (ws e) a) (zχ (ws e) b)) (g := fun a b => w0 e a b 0) (fun _ _ => ipv_comm ..)
    fun a b l => by rw [w0, if_pos l, if_pos rfl]; /-> e a b : ℕ;  l : b ≤ a  ⊢ ipv (om e) (zχ (ws e) a) (zχ (ws e) b) = zI (ws e) (ww e) (wp e 1) (wp e 2) (wp e 3) a b -/ exact zI_eq _ _ _ (ww_pos e) ..
  --> h : ∀ (e a b : ℕ), ipv (om e) (zχ (ws e) a) (zχ (ws e) b) = w0 e (max a b) (min a b) 0
  simp only [ze, (bil_ipv (om_trial _).weight).both (zχ_trial _) (zχ_trial _), h]
  --> ⊢ ∑ x ∈ range wE, wA m x * ∑ x_1 ∈ range l_K, wU (I / l_n) x_1 * ∑ x_2 ∈ range l_K, wU (I % l_n) x_2 * w0 x (max x_1 x_2) (min x_1 x_2) 0 = wO m I
  rw [pull]; /-> ⊢ ∑ a ∈ range l_K, wU (I / l_n) a * ∑ b ∈ range l_K, wU (I % l_n) b * ∑ e ∈ range wE, wA m e * w0 e (max a b) (min a b) 0 = wO m I -/ rfl
theorem wV_eq (m I) : ∑ e ∈ range wE, wA m e * v2 (ge e) (pe I) = w3 1 m (I / l_n) (I % l_n) := by
  have R (a b) := tp_rapid (l_χ_trial a) (l_χ_trial b)
  --> R : ∀ (a b : ℕ), Rapid (tp (l_χ a) (l_χ b))
  have h (e) := of_sym (f := fun a b => v2 (ge e) (tp (l_χ a) (l_χ b))) (g := fun a b => w0 e a b 1) (fun a b => by
      --> e a b : ℕ  ⊢ v2 (ge e) (tp (l_χ a) (l_χ b)) = v2 (ge e) (tp (l_χ b) (l_χ a))
      have i (a b) := integral_two_particles ((ge_rapid e).mul_slow ((R a b).slow_mul (slow_KG2 3 0 1)).slow).integrable
      --> i : ∀ (a b : ℕ), ∫ (x : Config 2), ge e x * (KG 3 (x 0 - x 1) * tp (l_χ a) (l_χ b) x) = ∫ (y : Space) (z : Space), ge e ![y, z] * (KG 3 (![y, z] 0 - ![y, z] 1) * tp (l_χ a) (l_χ b) ![y, z]) ∧ ∫ (x : Config 2), ge e x * (KG 3 (x 0 - x 1) * tp (l_χ a) (l_χ b) x) = ∫ (z : Space) (y : Space), ge e ![y, z] * (KG 3 (![y, z] 0 - ![y, z] 1) * tp (l_χ a) (l_χ b) ![y, z])
      refine (i a b).1.trans (Eq.trans ?_ (i b a).2.symm); congr 1; ext y; congr 1; ext z
      --> y z : Space
      --> ⊢ ge e ![y, z] * (KG 3 (![y, z] 0 - ![y, z] 1) * tp (l_χ a) (l_χ b) ![y, z]) = ge e ![z, y] * (KG 3 (![z, y] 0 - ![z, y] 1) * tp (l_χ b) (l_χ a) ![z, y])
      simp only [ge_eq, tp, Matrix.cons_val_zero, Matrix.cons_val_one, KG_comm 3 z y, mul_comm (xi _ _ z), mul_comm (l_χ b z)])
    fun a b l => by
      --> e a b : ℕ;  l : b ≤ a  ⊢ v2 (ge e) (tp (l_χ a) (l_χ b)) = w0 e a b 1
      rw [w0, if_pos l, if_neg one_ne_zero, ← ev4_eq e le_rfl (l_a_pos a) (l_a_pos b)]; congr 1; ext y
      --> y : Config 2
      --> ⊢ tp (l_χ a) (l_χ b) y = ecg (l_a a) (pt (l_x a) (l_y a) (l_z a)) (l_a b) (pt (l_x b) (l_y b) (l_z b)) 0 y
      rw [ecg, show gs 0 (y 0) (y 1) = 1 by simp [gs], mul_one]; /-> ⊢ tp (l_χ a) (l_χ b) y = tp (gs (l_a a) (pt (l_x a) (l_y a) (l_z a))) (gs (l_a b) (pt (l_x b) (l_y b) (l_z b))) y -/ rfl
  --> h : ∀ (e a b : ℕ), v2 (ge e) (tp (l_χ a) (l_χ b)) = w0 e (max a b) (min a b) 1
  simp only [pe, l_φ, tp_lc, v2_lc' (fun a => rapid_lc (R a)) (ge_rapid _), v2_lc' (R _) (ge_rapid _), h]
  --> ⊢ ∑ x ∈ range wE, wA m x * ∑ x_1 ∈ range l_K, l_C (I / l_n) x_1 * ∑ x_2 ∈ range l_K, l_C (I % l_n) x_2 * w0 x (max x_1 x_2) (min x_1 x_2) 1 = w3 1 m (I / l_n) (I % l_n)
  rw [pull]; /-> ⊢ ∑ a ∈ range l_K, l_C (I / l_n) a * ∑ b ∈ range l_K, l_C (I % l_n) b * ∑ e ∈ range wE, wA m e * w0 e (max a b) (min a b) 1 = w3 1 m (I / l_n) (I % l_n) -/ rfl
def Co (e f : ℕ) (z : Space) : ℝ := (if ws e = ws f then 1 else 0) / (2 * wL (ws e)) * (xn (ws e) z * (om e z * om f z))
theorem wG_eq (E : EriL.Facts) (e f) : (∫ z, Co e f z) + v2 (ge f) (ge e) = wG0 (max e f) (min e f) := by
  refine of_sym (f := fun e f => (∫ z, Co e f z) + v2 (ge f) (ge e)) (fun e f => ?_) (fun e f l => ?_) e f
  --> ⊢ (∫ (z : Space), Co e f z) + v2 (ge f) (ge e) = (∫ (z : Space), Co f e z) + v2 (ge e) (ge f)
  · rw [v2_comm]; congr 2; ext z
    --> z : Space  ⊢ Co e f z = Co f e z
    by_cases h : ws e = ws f
    --> h : ws e = ws f
    · simp only [Co, h, mul_comm (om e z)]
    --> h : ¬ws e = ws f
    · simp [Co, h, Ne.symm h]
  --> l : f ≤ e  ⊢ (∫ (z : Space), Co e f z) + v2 (ge f) (ge e) = wG0 e f
  rw [wG0, if_pos l, v2_ge f (ge_rapid e)]; congr 1
  --> ⊢ ∫ (z : Space), Co e f z = wCo e f
  · have p := add_pos (ww_pos e) (ww_pos f)
    --> p : 0 < ww e + ww f
    simp only [Co, om, gs_mul p, mul_left_comm (xn _ _), integral_const_mul, wP, pt_mid, pt_ds, zN_eq E _ p, wCo, wr]
    split_ifs <;> ring
  --> ⊢ ∑ j ∈ range wJ, ∑ k ∈ range wJ, ec f j k * v2 (ge0 f j k) (ge e) = ∑ j ∈ range wJ, ∑ k ∈ range wJ, ec f j k * ev4 e (et f j k) (ea f j k) (wp f 1) (wp f 2) (wp f 3) (ea f k j) (wp f 1) (wp f 2) (wp f 3)
  · sc; sc; rw [v2_comm, ← ev4_eq e (ea_pos ..).2.le (ea_pos ..).1 (ea_pos ..).1]; /-> x✝² : x✝³ ∈ range wJ;  x✝ : x✝¹ ∈ range wJ  ⊢ ec f x✝³ x✝¹ * v2 (ge e) (ge0 f x✝³ x✝¹) = ec f x✝³ x✝¹ * v2 (ge e) (ecg (ea f x✝³ x✝¹) (pt (wp f 1) (wp f 2) (wp f 3)) (ea f x✝¹ x✝³) (pt (wp f 1) (wp f 2) (wp f 3)) (et f x✝³ x✝¹)) -/ rfl
theorem dm_lt {I} (h : I ∈ range nn) : I / l_n < l_n ∧ I % l_n < l_n :=
  have := Nat.div_lt_of_lt_mul (mem_range.1 h); ⟨this, Nat.mod_lt _ (Nat.zero_lt_of_lt this)⟩
theorem v2_pe (B : Base.Facts) (E : EriL.Facts) {I J} (hI : I ∈ range nn) (hJ : J ∈ range nn) :
    v2 (pe I) (pe J) = l_g (I / l_n) (J / l_n) (I % l_n) (J % l_n) := by
  rw [← l_g_eq B E (dm_lt hI).1 (dm_lt hJ).1 (dm_lt hI).2 (dm_lt hJ).2]
  --> ⊢ v2 (pe I) (pe J) = II 3 (l_φ (I / l_n) * l_φ (J / l_n)) (l_φ (I % l_n) * l_φ (J % l_n))
  refine (integral_two_particles ((pe_rapid I).mul_slow ((pe_rapid J).slow_mul (slow_KG2 3 0 1)).slow).integrable).1.trans ?_
  --> ⊢ ∫ (y : Space) (z : Space), pe I ![y, z] * (KG 3 (![y, z] 0 - ![y, z] 1) * pe J ![y, z]) = …
  unfold II; congr 1; ext y; congr 1; ext z; simp only [pe, tp, Matrix.cons_val_zero, Matrix.cons_val_one, Pi.mul_apply]; /-> y z : Space  ⊢ l_φ (I / l_n) y * l_φ (I % l_n) z * (KG 3 (y - z) * (l_φ (J / l_n) y * l_φ (J % l_n) z)) = l_φ (I / l_n) y * l_φ (J / l_n) y * (l_φ (I % l_n) z * l_φ (J % l_n) z) * KG 3 (y - z) -/ ring
theorem wBO_eq (B : Base.Facts) (E : EriL.Facts) (m) {J} (hJ : J ∈ range nn) :
    ∑ I ∈ range nn, wO m I * v2 (pe I) (pe J) = wBO (tri (J / l_n) (J % l_n)) m := by
  rw [sum_congr rfl fun I hI => by rw [v2_pe B E hI hJ]]
  --> ⊢ ∑ I ∈ range nn, wO m I * l_g (I / l_n) (J / l_n) (I % l_n) (J % l_n) = wBO (tri (J / l_n) (J % l_n)) m
  obtain ⟨a, b⟩ := dm_lt hJ
  --> a : J / l_n < l_n;  b : J % l_n < l_n
  generalize J / l_n = p, J % l_n = q at *
  --> p q : ℕ;  a : p < l_n;  b : q < l_n
  --> ⊢ ∑ I ∈ range nn, wO m I * l_g (I / l_n) p (I % l_n) q = wBO (tri p q) m
  refine (sum_range_div_mod l_n l_n fun r s => w3 0 m r s * l_g r p s q).trans ?_
  --> ⊢ ∑ i ∈ range l_n, ∑ j ∈ range l_n, w3 0 m i j * l_g i p j q = wBO (tri p q) m
  rw [sum_half]; refine sum_congr rfl fun r _ => sum_congr rfl fun s _ => ?_
  --> r : ℕ;  x✝¹ : r ∈ range l_n;  s : ℕ;  x✝ : s ∈ range (r + 1)
  --> ⊢ hw r s * (w3 0 m r s * l_g r p s q + w3 0 m s r * l_g s p r q) = w3 0 m r s * wB1 (tri p q) r s
  have : w3 0 m s r = w3 0 m r s := by
    simp only [w3, w2, if_true, mul_sum]; rw [sum_comm]; sc; sc; rw [w1, w1, max_comm, min_comm]; /-> x✝² : x✝³ ∈ range l_K;  x✝ : x✝¹ ∈ range l_K  ⊢ wU s x✝¹ * (wU r x✝³ * ∑ e ∈ range wE, wA m e * w0 e (max x✝³ x✝¹) (min x✝³ x✝¹) 0) = wU r x✝³ * (wU s x✝¹ * ∑ e ∈ range wE, wA m e * w0 e (max x✝³ x✝¹) (min x✝³ x✝¹) 0) -/ ring
  rw [wB1, tri_sym B (a.trans E.1.2.1) (b.trans E.1.2.1) (fun p q => wBs p q r s) (by simp only [wBs, l_g]; ring), this, wBs]; /-> ⊢ hw r s * (w3 0 m r s * l_g r p s q + w3 0 m r s * l_g s p r q) = w3 0 m r s * (hw r s * (l_g r p s q + l_g s p r q)) -/ ring

def rz (s : ℕ) (z : Space) (u : Config 2 → ℝ) : ℝ := i2 (tp (xq s z) (xc s z)) u + i2 (tp (xc s z) (xq s z)) u
def q2 (z : Space) (u : Config 2 → ℝ) : ℝ := ∑ s ∈ range wS, wL s / (2 * xn s z) * rz s z u ^ 2
theorem i2_add {f g u} (hf : Rapid f) (hg : Rapid g) (hu : Rapid u) : i2 (fun y => f y + g y) u = i2 f u + i2 g u := by
  simp only [i2, add_mul]; /-> ⊢ ∫ (y : Config 2), f y * u y + g y * u y = (∫ (y : Config 2), f y * u y) + ∫ (y : Config 2), g y * u y -/ exact integral_add (hf.mul_slow hu.slow).integrable (hg.mul_slow hu.slow).integrable
theorem far (E : EriL.Facts) (F : Wave.Facts) {u} (h : Rapid u) (x : ℕ → ℝ) : ∃ G : Space → ℝ, Integrable G ∧ (∀ z, G z ≤ q2 z u) ∧
    ∫ z, G z = -2 * ∑ e ∈ range wE, x e * (i2 (ge e) u - ∑ I ∈ range nn, ipv (om e) (ze (ws e) (I / l_n)) (ze (ws e) (I % l_n)) * i2 (pe I) u)
      - ∑ e ∈ range wE, ∑ f ∈ range wE, x e * (∫ z, Co e f z) * x f := by
  have r (s z) : rz s z u / 2 = i2 (tp (xi s z) (xi s z)) u - ∑ I ∈ range nn, ze s (I / l_n) z * ze s (I % l_n) z * i2 (pe I) u := by
    have R (p q) := tp_rapid (l_φ_trial p) (l_φ_trial q)
    --> R : ∀ (p q : ℕ), Rapid (tp (l_φ p) (l_φ q))
    have a : ∑ I ∈ range nn, ze s (I / l_n) z * ze s (I % l_n) z * i2 (pe I) u = i2 (tp (la s z) (la s z)) u := by
      rw [la, tp_lc, i2_lc (fun p => rapid_lc (R p)) h]; simp only [i2_lc (R _) h, mul_sum, ← mul_assoc]
      --> ⊢ … = ∑ x ∈ range l_n, ∑ x_1 ∈ range l_n, ze s x z * ze s x_1 z * i2 (tp (l_φ x) (l_φ x_1)) u
      exact sum_range_div_mod l_n l_n fun p q => ze s p z * ze s q z * i2 (tp (l_φ p) (l_φ q)) u
    have i {f g} (a : Trial f) (b : Trial g) := ((tp_rapid a b).mul_slow h.slow).integrable
    --> i : ∀ {f g : Space → ℝ}, Trial f → Trial g → Integrable (fun x => tp f g x * u x) volume
    rw [a, rz, i2, i2, i2, i2, ← integral_add (i (xq_trial s z) (xc_trial s z)) (i (xc_trial s z) (xq_trial s z)),
      ← integral_sub (i (xi_trial s z) (xi_trial s z)) (i (la_trial s z) (la_trial s z)), ← integral_div]
    --> ⊢ ∫ (a : Config 2), (tp (xq s z) (xc s z) a * u a + tp (xc s z) (xq s z) a * u a) / 2 = ∫ (a : Config 2), tp (xi s z) (xi s z) a * u a - tp (la s z) (la s z) a * u a
    congr 1; ext y; simp only [tp, xq, xc]; /-> y : Config 2  ⊢ ((xi s z (y 0) - la s z (y 0)) * (xi s z (y 1) + la s z (y 1)) * u y + (xi s z (y 0) + la s z (y 0)) * (xi s z (y 1) - la s z (y 1)) * u y) / 2 = xi s z (y 0) * xi s z (y 1) * u y - la s z (y 0) * la s z (y 1) * u y -/ ring
  have A (e) : Integrable (fun z => om e z * (rz (ws e) z u / 2)) ∧ ∫ z, om e z * (rz (ws e) z u / 2) =
      i2 (ge e) u - ∑ I ∈ range nn, ipv (om e) (ze (ws e) (I / l_n)) (ze (ws e) (I % l_n)) * i2 (pe I) u := by
    obtain ⟨i, q⟩ := i2_ge e h
    --> i : Integrable (fun z => om e z * i2 (tp (xi (ws e) z) (xi (ws e) z)) u) volume
    --> q : ∫ (z : Space), om e z * i2 (tp (xi (ws e) z) (xi (ws e) z)) u = i2 (ge e) u
    have j (I) (_ : I ∈ range nn) : Integrable fun z => om e z * (ze (ws e) (I / l_n) z * ze (ws e) (I % l_n) z) * i2 (pe I) u := Integrable.mul_const (by fun_prop) _
    simp only [r, mul_sub, mul_sum, ← mul_assoc _ _ (i2 _ _)]
    --> ⊢ Integrable (fun z => om e z * i2 (tp (xi (ws e) z) (xi (ws e) z)) u - ∑ x ∈ range nn, om e z * (ze (ws e) (x / l_n) z * ze (ws e) (x % l_n) z) * i2 (pe x) u) volume ∧ ∫ (z : Space), om e z * i2 (tp (xi (ws e) z) (xi (ws e) z)) u - ∑ x ∈ range nn, om e z * (ze (ws e) (x / l_n) z * ze (ws e) (x % l_n) z) * i2 (pe x) u = …
    refine ⟨i.sub (integrable_finsetSum _ j), ?_⟩
    --> ⊢ ∫ (z : Space), om e z * i2 (tp (xi (ws e) z) (xi (ws e) z)) u - ∑ x ∈ range nn, om e z * (ze (ws e) (x / l_n) z * ze (ws e) (x % l_n) z) * i2 (pe x) u = i2 (ge e) u - ∑ I ∈ range nn, ipv (om e) (ze (ws e) (I / l_n)) (ze (ws e) (I % l_n)) * i2 (pe I) u
    rw [integral_sub i (integrable_finsetSum _ j), q, integral_finsetSum _ j]; /-> ⊢ i2 (ge e) u - ∑ i ∈ range nn, ∫ (a : Space), om e a * (ze (ws e) (i / l_n) a * ze (ws e) (i % l_n) a) * i2 (pe i) u = … -/ simp only [integral_mul_const, ipv]
  have i1 (e) (_ : e ∈ range wE) := (A e).1.const_mul (x e)
  --> i1 : ∀ e ∈ range wE, Integrable (fun x_2 => x e * (om e x_2 * (rz (ws e) x_2 u / 2))) volume
  have i3 (e f) (_ : f ∈ range wE) : Integrable fun z => x e * Co e f z * x f :=
    (((((om_trial e).rapid.mul_slow (om_trial f).slow).slow_mul (xn_slow E _)).integrable.const_mul _).const_mul _).mul_const _
  have i4 (e) (_ : e ∈ range wE) := integrable_finsetSum _ (i3 e)
  --> i4 : ∀ e ∈ range wE, Integrable (fun a => ∑ i ∈ range wE, x e * Co e i a * x i) volume
  have i5 := (integrable_finsetSum _ i1).const_mul (-2)
  --> i5 : Integrable (fun x_1 => -2 * ∑ i ∈ range wE, x i * (om i x_1 * (rz (ws i) x_1 u / 2))) volume
  refine ⟨_, i5.sub (integrable_finsetSum _ i4), fun z => ?_, ?_⟩
  --> z : Space
  --> ⊢ ((fun x_1 => -2 * ∑ i ∈ range wE, x i * (om i x_1 * (rz (ws i) x_1 u / 2))) - fun a => ∑ i ∈ range wE, ∑ i_1 ∈ range wE, x i * Co i i_1 a * x i_1) z ≤ q2 z u
  · have m (e) (h : e ∈ range wE) : ws e ∈ range wS := mem_range.2 (F.2.1.2.1 e (mem_range.1 h))
    rw [Pi.sub_apply, mul_sum, ← sum_sub_distrib, ← sum_fiberwise_of_maps_to m]
    --> ⊢ ∑ j ∈ range wS, ∑ i ∈ range wE with ws i = j, (-2 * (x i * (om i z * (rz (ws i) z u / 2))) - ∑ i_1 ∈ range wE, x i * Co i i_1 z * x i_1) ≤ q2 z u
    refine sum_le_sum fun s hs => ?_
    --> s : ℕ;  hs : s ∈ range wS  ⊢ ∑ i ∈ range wE with ws i = s, … ≤ wL s / (2 * xn s z) * rz s z u ^ 2
    obtain ⟨o, ho⟩ : ∃ o, o = ∑ e ∈ range wE with ws e = s, x e * om e z := ⟨_, rfl⟩
    have l := F.2.1.1 s (mem_range.1 hs); have n := xn_pos s z
    --> l : 0 < wL s;  n : 0 < xn s z
    rw [sum_congr rfl (g := fun e => x e * om e z * (-rz s z u - xn s z / (2 * wL s) * o)), ← sum_mul, ← ho]
    --> ⊢ o * (-rz s z u - xn s z / (2 * wL s) * o) ≤ wL s / (2 * xn s z) * rz s z u ^ 2
    · rw [← sub_nonneg]
      --> ⊢ 0 ≤ wL s / (2 * xn s z) * rz s z u ^ 2 - o * (-rz s z u - xn s z / (2 * wL s) * o)
      exact le_of_le_of_eq (by positivity : 0 ≤ (wL s * rz s z u + xn s z * o) ^ 2 / (2 * wL s * xn s z)) (by field_simp; /-> ⊢ (wL s * rz s z u + xn s z * o) ^ 2 = wL s ^ 2 * rz s z u ^ 2 - xn s z * o * (-(wL s * rz s z u * 2) - xn s z * o) -/ ring)
    --> ⊢ ∀ x_1 ∈ {i ∈ range wE | ws i = s}, -2 * (x x_1 * (om x_1 z * (rz (ws x_1) z u / 2))) - ∑ i ∈ range wE, x x_1 * Co x_1 i z * x i = x x_1 * om x_1 z * (-rz s z u - xn s z / (2 * wL s) * o)
    intro e he
    --> e : ℕ;  he : e ∈ {i ∈ range wE | ws i = s}
    --> ⊢ -2 * (x e * (om e z * (rz (ws e) z u / 2))) - ∑ i ∈ range wE, x e * Co e i z * x i = x e * om e z * …
    have he := (mem_filter.1 he).2
    --> he : ws e = s
    rw [mul_sub]; congr 1
    --> ⊢ -2 * (x e * (om e z * (rz (ws e) z u / 2))) = x e * om e z * -rz s z u
    · rw [he]; /-> ⊢ -2 * (x e * (om e z * (rz s z u / 2))) = x e * om e z * -rz s z u -/ ring
    --> ⊢ ∑ i ∈ range wE, x e * Co e i z * x i = x e * om e z * (xn s z / (2 * wL s) * o)
    rw [ho, sum_filter, mul_sum, mul_sum]; sc; simp only [Co, he, eq_comm (a := s)]; /-> x✝ : x✝¹ ∈ range wE  ⊢ x e * ((if ws x✝¹ = s then 1 else 0) / (2 * wL s) * (xn s z * (om e z * om x✝¹ z))) * x x✝¹ = x e * om e z * (xn s z / (2 * wL s) * if ws x✝¹ = s then x x✝¹ * om x✝¹ z else 0) -/ split_ifs <;> ring
  --> ⊢ ∫ (z : Space), ((fun x_1 => -2 * ∑ i ∈ range wE, x i * (om i x_1 * (rz (ws i) x_1 u / 2))) - fun a => ∑ i ∈ range wE, ∑ i_1 ∈ range wE, x i * Co i i_1 a * x i_1) z = …
  · simp only [Pi.sub_apply]
    --> ⊢ ∫ (z : Space), -2 * ∑ i ∈ range wE, x i * (om i z * (rz (ws i) z u / 2)) - ∑ i ∈ range wE, ∑ i_1 ∈ range wE, x i * Co i i_1 z * x i_1 = …
    rw [integral_sub i5 (integrable_finsetSum _ i4), integral_const_mul, integral_finsetSum _ i1, integral_finsetSum _ i4]
    --> ⊢ (-2 * ∑ i ∈ range wE, ∫ (a : Space), x i * (om i a * (rz (ws i) a u / 2))) - ∑ i ∈ range wE, ∫ (a : Space), ∑ i_1 ∈ range wE, x i * Co i i_1 a * x i_1 = …
    simp only [integral_finsetSum _ (i3 _), integral_mul_const, integral_const_mul, (A _).2]
theorem ae_pair : ∀ᵐ y : Config 2, 0 < ‖y 0 - y 1‖ ^ 2 := ae_distinct.mono fun _ h => sq_pos_ne (h 0 1 (by decide))
def wsh (y : Config 2) : ℝ := yu (y 0 - y 1) + KG 2 (y 0 - y 1)
theorem wsh_weight : Weight wsh := (mild_ee 0 1).weight.add (slow_KG2 2 0 1).weight
theorem mv {n m : ℕ} (d f : ℕ → ℝ) (A : ℕ → ℕ → ℝ) : ∑ e ∈ range n, (∑ k ∈ range m, d k * A k e) * f e = ∑ k ∈ range m, d k * ∑ e ∈ range n, A k e * f e := by
  simp only [sum_mul, mul_sum, mul_assoc]; exact sum_comm
theorem pair_le (B : Base.Facts) (K : Ker.Facts) (E : EriL.Facts) (F : Wave.Facts) {u} (h : Rapid u) (c : ℕ → ℝ) :
    ∃ G : Space → ℝ, Integrable G ∧ (∀ z, G z ≤ q2 z u) ∧
      2 * ∑ I ∈ range nn, c I * i2 (pe I) u - quad nn wB c - ∫ y, wsh y * u y ^ 2 ≤ ∫ z, G z := by
  obtain ⟨d, hd⟩ : ∃ d : ℕ → ℝ, ∀ m, ∑ I ∈ range nn, c I * wY m (tri (I / l_n) (I % l_n)) = d m := ⟨_, fun _ => rfl⟩
  let x (e) := ∑ m ∈ range wR, d m * wA m e
  let o (I) := ∑ m ∈ range wR, d m * wO m I
  obtain ⟨G, i, l, e⟩ := far E F h x
  --> G : Space → ℝ;  i : Integrable G volume;  l : ∀ (z : Space), G z ≤ q2 z u
  --> e : ∫ (z : Space), G z = -2 * ∑ e ∈ range wE, x e * (i2 (ge e) u - ∑ I ∈ range nn, ipv (om e) (ze (ws e) (I / l_n)) (ze (ws e) (I % l_n)) * i2 (pe I) u) - ∑ e ∈ range wE, ∑ f ∈ range wE, (x e * ∫ (z : Space), Co e f z) * x f
  refine ⟨G, i, l, ?_⟩
  --> ⊢ 2 * ∑ I ∈ range nn, c I * i2 (pe I) u - quad nn wB c - ∫ (y : Config 2), wsh y * u y ^ 2 ≤ ∫ (z : Space), G z
  have Rc : Rapid (lc nn c pe) := rapid_lc pe_rapid
  have Ro : Rapid (lc nn o pe) := rapid_lc pe_rapid
  have Rx : Rapid (lc wE x ge) := rapid_lc ge_rapid
  have baz {f g k : Config 2 → ℝ} (a : Rapid f) (b : Rapid g) (c : Rapid k) : 2 * (i2 f u + i2 g u - i2 k u) ≤ (∫ y, wsh y * u y ^ 2) +
      (v2 f f + v2 g g + 2 * (v2 g f - v2 k f) - (v2 g k + (v2 g k - v2 k k))) := by
    have w := wsh_weight
    --> w : Weight wsh
    obtain ⟨V, s, hV⟩ : ∃ V : Config 2 → ℝ, Slow V ∧ ∀ y, KG 3 (y 0 - y 1) = V y := ⟨_, slow_KG2 3 0 1, fun _ => rfl⟩
    simp (disch := fun_prop) only [v2, i2, hV, ← integral_add, ← integral_sub, ← integral_const_mul]
    --> ⊢ ∫ (a : Config 2), 2 * (f a * u a + g a * u a - k a * u a) ≤ ∫ (a : Config 2), wsh a * u a ^ 2 + (f a * (V a * f a) + g a * (V a * g a) + 2 * (g a * (V a * f a) - k a * (V a * f a)) - (g a * (V a * k a) + (g a * (V a * k a) - k a * (V a * k a))))
    refine integral_mono_ae (by fun_prop) (by fun_prop) (ae_pair.mono fun y p => ?_)
    --> y : Config 2;  p : 0 < ‖y 0 - y 1‖ ^ 2  ⊢ (fun a => …) y ≤ (fun a => …) y
    have := young (kf_nn K (k := 2) (by omega) p) (b := kf 3 _) (kf_prod K (k := 0) (by omega) p) (u y) (f y + g y - k y)
    --> this : 2 * ((f y + g y - k y) * u y) ≤ kf 2 (‖y 0 - y 1‖ ^ 2) * (u y * u y) + kf 3 (‖y 0 - y 1‖ ^ 2) * ((f y + g y - k y) * (f y + g y - k y))
    obtain ⟨-, -, a2, d2, a3, d3⟩ := F.2.1
    --> a2 : ka 2 = 1;  d2 : kd 2 = 0;  a3 : ka 3 = 0;  d3 : kd 3 = 0
    rw [kf_space K _ (by omega), kf_space K _ (by omega), a2, d2, a3, d3, hV] at this
    --> this : 2 * ((f y + g y - k y) * u y) ≤ (1 * yu (y 0 - y 1) + 0 * (1 / ‖y 0 - y 1‖ ^ 2) + KG 2 (y 0 - y 1)) * (u y * u y) + (0 * yu (y 0 - y 1) + 0 * (1 / ‖y 0 - y 1‖ ^ 2) + V y) * …
    simp only [wsh]; /-> ⊢ 2 * (f y * u y + g y * u y - k y * u y) ≤ (yu (y 0 - y 1) + KG 2 (y 0 - y 1)) * u y ^ 2 + (f y * (V y * f y) + g y * (V y * g y) + 2 * (g y * (V y * f y) - k y * (V y * f y)) - (g y * (V y * k y) + (g y * (V y * k y) - k y * (V y * k y)))) -/ linarith
  have H := baz Rc Rx Ro
  --> H : 2 * (i2 (lc nn c pe) u + i2 (lc wE x ge) u - i2 (lc nn o pe) u) ≤ (∫ (y : Config 2), wsh y * u y ^ 2) + (v2 (lc nn c pe) (lc nn c pe) + v2 (lc wE x ge) (lc wE x ge) + 2 * (v2 (lc wE x ge) (lc nn c pe) - v2 (lc nn o pe) (lc nn c pe)) - (v2 (lc wE x ge) (lc nn o pe) + (v2 (lc wE x ge) (lc nn o pe) - v2 (lc nn o pe) (lc nn o pe))))
  have xV (I) : v2 (lc wE x ge) (pe I) = ∑ m ∈ range wR, d m * w3 1 m (I / l_n) (I % l_n) := by
    rw [v2_lc ge_rapid (pe_rapid I), mv]; /-> ⊢ ∑ k ∈ range wR, d k * ∑ e ∈ range wE, wA k e * v2 (ge e) (pe I) = … -/ simp only [wV_eq]
  have oV (I) (hI : I ∈ range nn) : v2 (lc wE x ge) (pe I) - v2 (lc nn o pe) (pe I) = ∑ m ∈ range wR, d m * wV m I := by
    rw [xV, v2_lc pe_rapid (pe_rapid I), mv]; /-> ⊢ ∑ m ∈ range wR, d m * w3 1 m (I / l_n) (I % l_n) - ∑ k ∈ range wR, d k * ∑ e ∈ range nn, wO k e * v2 (pe e) (pe I) = ∑ m ∈ range wR, d m * wV m I -/ simp only [wBO_eq B E _ hI, wV, mul_sub, sum_sub_distrib]
  have oV' (c) : v2 (lc wE x ge) (lc nn c pe) - v2 (lc nn o pe) (lc nn c pe) = ∑ I ∈ range nn, c I * ∑ m ∈ range wR, d m * wV m I := by
    rw [v2_lc' pe_rapid Rx, v2_lc' pe_rapid Ro, ← sum_sub_distrib]; /-> ⊢ ∑ x_1 ∈ range nn, (c x_1 * v2 (lc wE x ge) (pe x_1) - c x_1 * v2 (lc nn o pe) (pe x_1)) = … -/ exact sum_congr rfl fun I hI => by rw [← mul_sub, oV I hI]
  have e1 : ∑ e ∈ range wE, x e * (i2 (ge e) u - ∑ I ∈ range nn, ipv (om e) (ze (ws e) (I / l_n)) (ze (ws e) (I % l_n)) * i2 (pe I) u) =
      i2 (lc wE x ge) u - i2 (lc nn o pe) u := by
    rw [i2_lc ge_rapid h, i2_lc pe_rapid h]; simp only [mul_sub, sum_sub_distrib]; congr 1
    --> ⊢ ∑ x_1 ∈ range wE, x x_1 * ∑ I ∈ range nn, ipv (om x_1) (ze (ws x_1) (I / l_n)) (ze (ws x_1) (I % l_n)) * i2 (pe I) u = ∑ i ∈ range nn, o i * i2 (pe i) u
    rw [← mv]; sc; rw [mv]; /-> x✝¹ : ℕ;  x✝ : x✝¹ ∈ range nn  ⊢ (∑ k ∈ range wR, d k * ∑ e ∈ range wE, wA k e * ipv (om e) (ze (ws e) (x✝¹ / l_n)) (ze (ws e) (x✝¹ % l_n))) * i2 (pe x✝¹) u = o x✝¹ * i2 (pe x✝¹) u -/ simp only [wO_eq, o]
  have e2 : ∑ e ∈ range wE, ∑ f ∈ range wE, x e * (∫ z, Co e f z) * x f + v2 (lc wE x ge) (lc wE x ge) =
      quad wR (fun m n => ∑ e ∈ range wE, ∑ f ∈ range wE, wA m e * wG0 (max e f) (min e f) * wA n f) d := by
    refine Eq.trans ?_ (quad_conj (n := wE) (A := fun e f => wG0 (max e f) (min e f)) (range wR) wA d)
    --> ⊢ … = quad wE (fun e f => wG0 (max e f) (min e f)) fun i => ∑ a ∈ range wR, d a * wA a i
    rw [v2_lc' ge_rapid Rx]; simp only [v2_lc ge_rapid (ge_rapid _), mul_sum _ _ (x _), ← sum_add_distrib, quad, ← wG_eq E]
    --> ⊢ ∑ x_1 ∈ range wE, ∑ x_2 ∈ range wE, ((x x_1 * ∫ (z : Space), Co x_1 x_2 z) * x x_2 + x x_1 * (x x_2 * v2 (ge x_2) (ge x_1))) = ∑ x ∈ range wE, ∑ x_1 ∈ range wE, (∑ a ∈ range wR, d a * wA a x) * ((∫ (z : Space), Co x x_1 z) + v2 (ge x_1) (ge x)) * ∑ a ∈ range wR, d a * wA a x_1
    sc; sc; simp only [x]; /-> x✝³ : ℕ;  x✝² : x✝³ ∈ range wE;  x✝¹ : ℕ;  x✝ : x✝¹ ∈ range wE  ⊢ ((∑ m ∈ range wR, d m * wA m x✝³) * ∫ (z : Space), Co x✝³ x✝¹ z) * ∑ m ∈ range wR, d m * wA m x✝¹ + (∑ m ∈ range wR, d m * wA m x✝³) * ((∑ m ∈ range wR, d m * wA m x✝¹) * v2 (ge x✝¹) (ge x✝³)) = (∑ a ∈ range wR, d a * wA a x✝³) * ((∫ (z : Space), Co x✝³ x✝¹ z) + v2 (ge x✝¹) (ge x✝³)) * ∑ a ∈ range wR, d a * wA a x✝¹ -/ ring
  have e3 : v2 (lc wE x ge) (lc nn o pe) + (v2 (lc wE x ge) (lc nn o pe) - v2 (lc nn o pe) (lc nn o pe)) =
      quad wR (fun m n => ∑ I ∈ range nn, wO n I * (w3 1 m (I / l_n) (I % l_n) + wV m I)) d := by
    rw [oV', v2_lc' pe_rapid Rx]; simp only [xV, ← sum_add_distrib, ← mul_add]
    --> ⊢ ∑ x ∈ range nn, o x * ∑ x_1 ∈ range wR, d x_1 * (w3 1 x_1 (x / l_n) (x % l_n) + wV x_1 x) = …
    rw [mv, quad, sum_comm]; sc; simp only [mul_sum, sum_mul]; rw [sum_comm]; sc; sc; /-> x✝⁵ : ℕ;  x✝⁴ : x✝⁵ ∈ range wR;  x✝³ : ℕ;  x✝² : x✝³ ∈ range wR;  x✝¹ : ℕ;  x✝ : x✝¹ ∈ range nn  ⊢ d x✝⁵ * (wO x✝⁵ x✝¹ * (d x✝³ * (w3 1 x✝³ (x✝¹ / l_n) (x✝¹ % l_n) + wV x✝³ x✝¹))) = d x✝³ * (wO x✝⁵ x✝¹ * (w3 1 x✝³ (x✝¹ / l_n) (x✝¹ % l_n) + wV x✝³ x✝¹)) * d x✝⁵ -/ ring
  have e4 : quad wR wRR d = quad wR (fun m n => ∑ e ∈ range wE, ∑ f ∈ range wE, wA m e * wG0 (max e f) (min e f) * wA n f) d -
      quad wR (fun m n => ∑ I ∈ range nn, wO n I * (w3 1 m (I / l_n) (I % l_n) + wV m I)) d := by
    simp only [quad, wRR, mul_sub, sub_mul, sum_sub_distrib]
  have e5 : quad nn wB c = v2 (lc nn c pe) (lc nn c pe) + ∑ m ∈ range wR, d m * ∑ J ∈ range nn, c J * wZ J m := by
    simp only [quad, wB, mul_add, add_mul, sum_add_distrib]; congr 1
    --> ⊢ ∑ x ∈ range nn, ∑ x_1 ∈ range nn, c x * l_g (x / l_n) (x_1 / l_n) (x % l_n) (x_1 % l_n) * c x_1 = v2 (lc nn c pe) (lc nn c pe)
    · rw [v2_lc pe_rapid Rc]; refine sum_congr rfl fun I hI => ?_
      --> I : ℕ;  hI : I ∈ range nn
      --> ⊢ ∑ x ∈ range nn, c I * l_g (I / l_n) (x / l_n) (I % l_n) (x % l_n) * c x = c I * v2 (pe I) (lc nn c pe)
      rw [v2_lc' pe_rapid (pe_rapid I), mul_sum]; /-> ⊢ … = ∑ i ∈ range nn, c I * (c i * v2 (pe I) (pe i)) -/ exact sum_congr rfl fun J hJ => by rw [v2_pe B E hI hJ]; /-> J : ℕ;  hJ : J ∈ range nn  ⊢ c I * l_g (I / l_n) (J / l_n) (I % l_n) (J % l_n) * c J = c I * (c J * l_g (I / l_n) (J / l_n) (I % l_n) (J % l_n)) -/ ring
    --> ⊢ ∑ x ∈ range nn, ∑ x_1 ∈ range nn, c x * wLR (tri (x / l_n) (x % l_n)) x_1 * c x_1 = …
    · simp only [← hd]; rw [mv]; sc; simp only [wLR, mul_sum, sum_mul]; rw [sum_comm]; sc; sc; /-> x✝⁵ : ℕ;  x✝⁴ : x✝⁵ ∈ range nn;  x✝³ : ℕ;  x✝² : x✝³ ∈ range wR;  x✝¹ : ℕ;  x✝ : x✝¹ ∈ range nn  ⊢ c x✝⁵ * (wY x✝³ (tri (x✝⁵ / l_n) (x✝⁵ % l_n)) * wZ x✝¹ x✝³) * c x✝¹ = c x✝⁵ * (wY x✝³ (tri (x✝⁵ / l_n) (x✝⁵ % l_n)) * (c x✝¹ * wZ x✝¹ x✝³)) -/ ring
  have e6 : ∑ m ∈ range wR, d m * ∑ J ∈ range nn, c J * wZ J m = 2 * ∑ I ∈ range nn, c I * ∑ m ∈ range wR, d m * wV m I + quad wR wRR d := by
    simp only [wZ, mul_add, sum_add_distrib, mul_sum]; congr 1
    --> ⊢ ∑ x ∈ range wR, ∑ i ∈ range nn, d x * (c i * (2 * wV x i)) = ∑ x ∈ range nn, ∑ i ∈ range wR, 2 * (c x * (d i * wV i x))
    · rw [sum_comm]; sc; sc; /-> x✝³ : ℕ;  x✝² : x✝³ ∈ range nn;  x✝¹ : ℕ;  x✝ : x✝¹ ∈ range wR  ⊢ d x✝¹ * (c x✝³ * (2 * wV x✝¹ x✝³)) = 2 * (c x✝³ * (d x✝¹ * wV x✝¹ x✝³)) -/ ring
    --> ⊢ ∑ x ∈ range wR, ∑ x_1 ∈ range nn, ∑ i ∈ range wR, d x * (c x_1 * (wRR x i * wY i (tri (x_1 / l_n) (x_1 % l_n)))) = quad wR wRR d
    · unfold quad; sc; rw [sum_comm]; refine sum_congr rfl fun n _ => ?_; rw [← hd n, mul_sum]; sc; /-> x✝⁴ : ℕ;  x✝³ : x✝⁴ ∈ range wR;  n : ℕ;  x✝² : n ∈ range wR;  x✝¹ : ℕ;  x✝ : x✝¹ ∈ range nn  ⊢ d x✝⁴ * (c x✝¹ * (wRR x✝⁴ n * wY n (tri (x✝¹ / l_n) (x✝¹ % l_n)))) = d x✝⁴ * wRR x✝⁴ n * (c x✝¹ * wY n (tri (x✝¹ / l_n) (x✝¹ % l_n))) -/ ring
  linarith [oV' c, i2_lc (n := nn) (c := c) pe_rapid h]

def vv (u : Space → ℝ) := lc l_n (fun p => ip (l_φ p) u) fun p => lc l_K (wU p) l_χ
def q1 (z : Space) (u : Space → ℝ) : ℝ := ∑ s ∈ range wS, wL s * (ip (xq s z) u * ip (xq s z) u)
theorem q1_int (F : Wave.Facts) {u} (h : Trial u) : Integrable (q1 · u) ∧ ∫ z, q1 z u = -RF 14 (fun x => u x - vv u x) fun x => u x - vv u x := by
  have Tv : Trial (vv u) := trial_lc fun _ => trial_lc l_χ_trial
  have T : Trial fun x => u x - vv u x := h.sub Tv
  have e (s z) : ip (xq s z) u = ip (xi s z) fun x => u x - vv u x := by
    rw [bil_ip.lin 1 (-1) (xi_trial s z) (la_trial s z) h fun x => by unfold xq; ring, ip_comm _ fun x => u x - vv u x,
      bil_ip.lin (u := fun x => u x - vv u x) 1 (-1) h Tv (xi_trial s z) fun x => by ring, ip_comm u, la, ip_lc l_φ_trial h, vv, ip_lc (fun _ => trial_lc l_χ_trial) (xi_trial s z)]
    --> ⊢ 1 * ip (xi s z) u + -1 * ∑ i ∈ range l_n, ze s i z * ip (l_φ i) u = 1 * ip (xi s z) u + -1 * ∑ i ∈ range l_n, ip (l_φ i) u * ip (lc l_K (wU i) l_χ) (xi s z)
    congr 2; sc; rw [mul_comm, ip_comm _ (xi s z), ip_lc' l_χ_trial (xi_trial s z)]; simp only [zχ_eq]; /-> x✝ : x✝¹ ∈ range l_n  ⊢ ip (l_φ x✝¹) u * ze s x✝¹ z = ip (l_φ x✝¹) u * ∑ x ∈ range l_K, wU x✝¹ x * zχ s x z -/ rfl
  generalize (fun x => u x - vv u x) = f at *
  --> f : Space → ℝ;  T : Trial f;  e : ∀ (s : ℕ) (z : Space), ip (xq s z) u = ip (xi s z) f
  --> ⊢ Integrable (fun x => q1 x u) volume ∧ ∫ (z : Space), q1 z u = -RF 14 f f
  let g (s j k : ℕ) (z : Space) := wL s * wd s j * wd s k * (p3 (1 / (4 * wt s j) / π) * p3 (1 / (4 * wt s k) / π) *
    (ip (gs (1 / (4 * wt s j)) z) f * ip (gs (1 / (4 * wt s k)) z) f))
  have q (z) : q1 z u = ∑ i ∈ range (wS * wJ * wJ), g (i / wJ / wJ) (i / wJ % wJ) (i % wJ) z := by
    rw [sum_range_div_mod (wS * wJ) wJ fun i k => g (i / wJ) (i % wJ) k z, sum_range_div_mod wS wJ fun s j => ∑ k ∈ range wJ, g s j k z]
    --> ⊢ q1 z u = ∑ i ∈ range wS, ∑ j ∈ range wJ, ∑ k ∈ range wJ, g i j k z
    refine sum_congr rfl fun s _ => ?_
    --> s : ℕ;  x✝ : s ∈ range wS
    --> ⊢ wL s * (ip (xq s z) u * ip (xq s z) u) = ∑ j ∈ range wJ, ∑ k ∈ range wJ, g s j k z
    rw [e, xi, ip_lc (fun j => trial_gs (wa_pos s j) z) T, sum_mul_sum]; simp only [mul_sum]; sc; sc; simp only [g, wc, wa]; /-> x✝² : x✝³ ∈ range wJ;  x✝ : x✝¹ ∈ range wJ  ⊢ wL s * (wd s x✝³ * p3 (1 / (4 * wt s x✝³) / π) * ip (gs (1 / (4 * wt s x✝³)) z) f * (wd s x✝¹ * p3 (1 / (4 * wt s x✝¹) / π) * ip (gs (1 / (4 * wt s x✝¹)) z) f)) = wL s * wd s x✝³ * wd s x✝¹ * (p3 (1 / (4 * wt s x✝³) / π) * p3 (1 / (4 * wt s x✝¹) / π) * (ip (gs (1 / (4 * wt s x✝³)) z) f * ip (gs (1 / (4 * wt s x✝¹)) z) f)) -/ ring
  have i (s j k) : Integrable (g s j k) := ((HF_conv (wt_pos s j) (wt_pos s k) T).1.const_mul _).const_mul _
  simp only [q]
  --> ⊢ Integrable (fun x => ∑ i ∈ range (wS * wJ * wJ), g (i / wJ / wJ) (i / wJ % wJ) (i % wJ) x) volume ∧ ∫ (x : Space), ∑ i ∈ range (wS * wJ * wJ), g (i / wJ / wJ) (i / wJ % wJ) (i % wJ) x = -RF 14 f f
  refine ⟨integrable_finsetSum _ fun _ _ => i _ _ _, ?_⟩
  --> ⊢ ∫ (x : Space), ∑ i ∈ range (wS * wJ * wJ), g (i / wJ / wJ) (i / wJ % wJ) (i % wJ) x = -RF 14 f f
  rw [integral_finsetSum _ fun _ _ => i _ _ _, RF, F.1.1, ← sum_neg_distrib]
  --> ⊢ ∑ i ∈ range (wS * wJ * wJ), ∫ (a : Space), g (i / wJ / wJ) (i / wJ % wJ) (i % wJ) a = ∑ x ∈ range (wS * wJ * wJ), -(kc 14 (x + 1) * HF (kt 14 (x + 1)) f f)
  refine sum_congr rfl fun m hm => ?_
  --> m : ℕ;  hm : m ∈ range (wS * wJ * wJ)
  --> ⊢ ∫ (a : Space), g (m / wJ / wJ) (m / wJ % wJ) (m % wJ) a = -(kc 14 (m + 1) * HF (kt 14 (m + 1)) f f)
  obtain ⟨a, b⟩ := F.1.2 m (mem_range.1 hm)
  --> a : kc 14 (m + 1) = -(wL (m / wJ / wJ) * wd (m / wJ / wJ) (m / wJ % wJ) * wd (m / wJ / wJ) (m % wJ))
  --> b : kt 14 (m + 1) = wt (m / wJ / wJ) (m / wJ % wJ) + wt (m / wJ / wJ) (m % wJ)
  simp only [g, integral_const_mul]; rw [(HF_conv (wt_pos _ _) (wt_pos _ _) T).2, a, b]; /-> ⊢ wL (m / wJ / wJ) * wd (m / wJ / wJ) (m / wJ % wJ) * wd (m / wJ / wJ) (m % wJ) * HF (wt (m / wJ / wJ) (m / wJ % wJ) + wt (m / wJ / wJ) (m % wJ)) f f = -(-(wL (m / wJ / wJ) * wd (m / wJ / wJ) (m / wJ % wJ) * wd (m / wJ / wJ) (m % wJ)) * HF (wt (m / wJ / wJ) (m / wJ % wJ) + wt (m / wJ / wJ) (m % wJ)) f f) -/ ring
end W
end
end

-- Module Alg
section
noncomputable section
namespace W
open QM Finset Numerics
variable {d : ℕ}
def n2 (d : ℕ) (x : ℕ → ℝ) := ∑ i ∈ range d, x i ^ 2
theorem n2_nn (d x) : 0 ≤ n2 d x := sum_nonneg fun _ _ => sq_nonneg _
theorem qsub (A B : ℕ → ℕ → ℝ) (x) : quad d (fun i j => A i j - B i j) x = quad d A x - quad d B x := by
  simp only [quad, mul_sub, sub_mul, sum_sub_distrib]
theorem qadd (A B : ℕ → ℕ → ℝ) (x) : quad d (fun i j => A i j + B i j) x = quad d A x + quad d B x := by
  simp only [quad, mul_add, add_mul, sum_add_distrib]
theorem qmul (c : ℝ) (A : ℕ → ℕ → ℝ) (x) : quad d (fun i j => c * A i j) x = c * quad d A x := by
  simp only [quad, mul_sum]; sc; sc; ring
theorem qdiag (c : ℝ) (x) : quad d (fun i j => if i = j then c else 0) x = c * n2 d x := by
  simp only [quad, n2, mul_sum]; refine sum_congr rfl fun i h => ?_; simp [h]; ring
theorem qcongr {A B : ℕ → ℕ → ℝ} {x y : ℕ → ℝ} (h : ∀ i ∈ range d, ∀ j ∈ range d, A i j = B i j) (g : ∀ i ∈ range d, x i = y i) :
    quad d A x = quad d B y := by simp +contextual only [quad, h, g]
theorem qtr (A : ℕ → ℕ → ℝ) (x) : quad d (fun i j => A j i) x = quad d A x := by
  unfold quad; rw [sum_comm]; sc; sc; ring
theorem entry_le {A B : ℕ → ℕ → ℝ} {t e : ℝ} (h : ∀ i < d, ∀ j < d, |A i j - B i j| ≤ t) (g : d * t ≤ 2 * e) (x y : ℕ → ℝ) :
    ∑ i ∈ range d, ∑ j ∈ range d, x i * B i j * y j ≤ ∑ i ∈ range d, ∑ j ∈ range d, x i * A i j * y j + e * (n2 d x + n2 d y) := by
  refine (sum_le_sum fun i hi => sum_le_sum (g := fun j => x i * A i j * y j + t / 2 * (x i ^ 2 + y j ^ 2)) fun j hj => ?_).trans ?_
  --> i : ℕ;  hi : i ∈ range d;  j : ℕ;  hj : j ∈ range d
  --> ⊢ x i * B i j * y j ≤ x i * A i j * y j + t / 2 * (x i ^ 2 + y j ^ 2)
  · obtain ⟨a, b⟩ := abs_le.1 (h i (mem_range.1 hi) j (mem_range.1 hj))
    --> a : -t ≤ A i j - B i j;  b : A i j - B i j ≤ t
    linarith [mul_le_mul_of_nonneg_right a (sq_nonneg (x i + y j)), mul_le_mul_of_nonneg_right b (sq_nonneg (x i - y j))]
  --> ⊢ ∑ i ∈ range d, ∑ i_1 ∈ range d, (x i * A i i_1 * y i_1 + t / 2 * (x i ^ 2 + y i_1 ^ 2)) ≤ …
  · have := mul_le_mul_of_nonneg_right g (add_nonneg (n2_nn d x) (n2_nn d y))
    --> this : ↑d * t * (n2 d x + n2 d y) ≤ 2 * e * (n2 d x + n2 d y)
    simp only [sum_add_distrib, ← mul_sum, sum_const, card_range, nsmul_eq_mul, n2] at this ⊢; /-> this : ↑d * t * (∑ i ∈ range d, x i ^ 2 + ∑ i ∈ range d, y i ^ 2) ≤ 2 * e * (∑ i ∈ range d, x i ^ 2 + ∑ i ∈ range d, y i ^ 2)  ⊢ ∑ x_1 ∈ range d, ∑ x_2 ∈ range d, x x_1 * A x_1 x_2 * y x_2 + t / 2 * (↑d * ∑ i ∈ range d, x i ^ 2 + ↑d * ∑ x ∈ range d, y x ^ 2) ≤ ∑ x_1 ∈ range d, ∑ x_2 ∈ range d, x x_1 * A x_1 x_2 * y x_2 + e * (∑ i ∈ range d, x i ^ 2 + ∑ x ∈ range d, y x ^ 2) -/ linarith
theorem block_ok {B X T V : ℕ → ℕ → ℝ} {t t' δ e : ℝ} (he : 0 < e) (s : ∀ i < d, ∀ j < d, B i j = B j i)
    (hT : ∀ k < d, ∀ j < d, |T k j - ∑ l ∈ range d, X k l * B j l| ≤ t) (ht : d * t ≤ 2 * δ)
    (hV : ∀ i < d, ∀ j < d, |V i j - ∑ k ∈ range d, B i k * T k j| ≤ t') (ht' : d * t' ≤ e)
    (p : psd d fun i j => B i j - V i j - if i = j then 2 * e else 0) (z : ℕ → ℝ) :
    ∃ c : ℕ → ℝ, quad d X z + quad d B c ≤ 2 * ∑ i ∈ range d, c i * z i + δ * (n2 d z + n2 d c) := by
  have q (c : ℕ → ℝ) : quad d B c = ∑ k ∈ range d, c k * ∑ i ∈ range d, c i * B i k := by
    simp only [quad, mul_sum]; rw [sum_comm]; sc; sc; /-> x✝² : x✝³ ∈ range d;  x✝ : x✝¹ ∈ range d  ⊢ c x✝¹ * B x✝¹ x✝³ * c x✝³ = c x✝³ * (c x✝¹ * B x✝¹ x✝³) -/ ring
  have key (c : ℕ → ℝ) : ∑ k ∈ range d, ∑ j ∈ range d, (∑ i ∈ range d, c i * B i k) * T k j * c j + e * n2 d c ≤ quad d B c := by
    have a := entry_le hV (e := e / 2) (by linarith) c c
    --> a : ∑ i ∈ range d, ∑ j ∈ range d, (c i * ∑ k ∈ range d, B i k * T k j) * c j ≤ ∑ i ∈ range d, ∑ j ∈ range d, c i * V i j * c j + e / 2 * (n2 d c + n2 d c)
    have b : 0 ≤ quad d _ c := p c
    --> b : 0 ≤ quad d (fun i j => B i j - V i j - if i = j then 2 * e else 0) c
    rw [qsub, qsub, qdiag] at b
    --> b : 0 ≤ quad d B c - quad d V c - 2 * e * n2 d c
    have : ∑ k ∈ range d, ∑ j ∈ range d, (∑ i ∈ range d, c i * B i k) * T k j * c j = ∑ i ∈ range d, ∑ j ∈ range d, c i * (∑ k ∈ range d, B i k * T k j) * c j := by
      simp only [sum_mul, mul_sum]; rw [sum_congr rfl fun _ _ => sum_comm, sum_comm]; sc; rw [sum_comm]; sc; sc; /-> x✝⁴ : x✝⁵ ∈ range d;  x✝² : x✝³ ∈ range d;  x✝ : x✝¹ ∈ range d  ⊢ c x✝⁵ * B x✝⁵ x✝¹ * T x✝¹ x✝³ * c x✝³ = c x✝⁵ * (B x✝⁵ x✝¹ * T x✝¹ x✝³) * c x✝³ -/ ring
    unfold quad at b ⊢; linarith
  let ext (v : Fin d → ℝ) (i : ℕ) : ℝ := if h : i < d then v ⟨i, h⟩ else 0
  let L := (Matrix.of fun i k : Fin d => B i k).vecMulLinear
  have hL (v) (k) (h : k ∈ range d) : ∑ i ∈ range d, ext v i * B i k = ext (L v) k := by
    simp [sum_range, ext, L, mem_range.1 h, Matrix.vecMul, dotProduct]
  obtain ⟨v, hv⟩ := LinearMap.surjective_of_injective (f := L) ((injective_iff_map_eq_zero L).2 fun v h => by
    --> v : Fin d → ℝ;  h : L v = 0  ⊢ v = 0
    have a := key (ext v)
    --> a : ∑ k ∈ range d, ∑ j ∈ range d, (∑ i ∈ range d, ext v i * B i k) * T k j * ext v j + e * n2 d (ext v) ≤ quad d B (ext v)
    have o (k) : ext 0 k = 0 := by simp [ext]
    simp +contextual only [q, hL, h, o, zero_mul, mul_zero, sum_const_zero] at a
    --> a : 0 + e * n2 d (ext v) ≤ 0
    have b : n2 d (ext v) = 0 := by nlinarith [n2_nn d (ext v)]
    funext i
    --> i : Fin d  ⊢ v i = 0 i
    simpa [ext] using (sum_eq_zero_iff_of_nonneg fun _ _ => sq_nonneg _).1 b i (mem_range.2 i.2)) fun i => z i
  --> v : Fin d → ℝ;  hv : L v = fun i => z ↑i
  have hz (k) (h : k ∈ range d) : ∑ i ∈ range d, ext v i * B i k = z k := by rw [hL v k h, hv]; /-> ⊢ ext (fun i => z ↑i) k = z k -/ simp [ext, mem_range.1 h]
  generalize ext v = c at hz
  --> c : ℕ → ℝ;  hz : ∀ k ∈ range d, ∑ i ∈ range d, c i * B i k = z k
  have a := key c
  --> a : ∑ k ∈ range d, ∑ j ∈ range d, (∑ i ∈ range d, c i * B i k) * T k j * c j + e * n2 d c ≤ quad d B c
  have b := entry_le hT ht z c
  --> b : ∑ i ∈ range d, ∑ j ∈ range d, (z i * ∑ l ∈ range d, X i l * B j l) * c j ≤ ∑ i ∈ range d, ∑ j ∈ range d, z i * T i j * c j + δ * (n2 d z + n2 d c)
  have r := q c
  --> r : quad d B c = ∑ k ∈ range d, c k * ∑ i ∈ range d, c i * B i k
  simp +contextual only [hz] at a r
  --> a : ∑ x ∈ range d, ∑ x_1 ∈ range d, z x * T x x_1 * c x_1 + e * n2 d c ≤ quad d B c
  --> r : quad d B c = ∑ x ∈ range d, c x * z x
  have : quad d X z = ∑ k ∈ range d, ∑ j ∈ range d, z k * (∑ l ∈ range d, X k l * B j l) * c j := by
    unfold quad; sc; simp only [mul_sum, sum_mul]; rw [sum_comm]; refine sum_congr rfl fun l hl => ?_
    --> x✝ : x✝¹ ∈ range d;  l : ℕ;  hl : l ∈ range d
    --> ⊢ z x✝¹ * X x✝¹ l * z l = ∑ x ∈ range d, z x✝¹ * (X x✝¹ l * B x l) * c x
    rw [← hz l hl, mul_sum]; sc; /-> x✝² : x✝³ ∈ range d  ⊢ z x✝³ * X x✝³ l * (c x✝¹ * B x✝¹ l) = z x✝³ * (X x✝³ l * B x✝¹ l) * c x✝¹ -/ ring
  exact ⟨c, by linarith [mul_nonneg he.le (n2_nn d c)]⟩
theorem mm_err (a b : ℕ → ℕ) (u v : ℝ) : |u * v * (4096 * ((∑ k ∈ range d, a k * b k / 4096 : ℕ) : ℝ) -
    2147483648 * ((∑ k ∈ range d, a k + ∑ k ∈ range d, b k : ℕ) : ℝ) + d * 4611686018427387904) -
    ∑ k ∈ range d, u * (a k - 2147483648) * (v * (b k - 2147483648))| ≤ |u * v| * (4096 * d) := by
  induction d with
  --> ⊢ |u * v * (4096 * ↑(∑ k ∈ range 0, a k * b k / 4096) - 2147483648 * ↑(∑ k ∈ range 0, a k + ∑ k ∈ range 0, b k) + ↑0 * 4611686018427387904) - ∑ k ∈ range 0, …| ≤ |u * v| * (4096 * ↑0)
  | zero => simp
  | succ d ih =>
    --> ih : |u * v * (4096 * ↑(∑ k ∈ range d, a k * b k / 4096) - 2147483648 * ↑(∑ k ∈ range d, a k + ∑ k ∈ range d, b k) + ↑d * 4611686018427387904) - ∑ k ∈ range d, u * (↑(a k) - 2147483648) * (v * (↑(b k) - 2147483648))| ≤ |u * v| * (4096 * ↑d)
    --> ⊢ |u * v * (4096 * ↑(∑ k ∈ range (d + 1), a k * b k / 4096) - 2147483648 * ↑(∑ k ∈ range (d + 1), a k + ∑ k ∈ range (d + 1), b k) + ↑(d + 1) * 4611686018427387904) - ∑ k ∈ range (d + 1), …| ≤ |u * v| * (4096 * ↑(d + 1))
    have e : ((4096 * (a d * b d / 4096) + a d * b d % 4096 : ℕ) : ℝ) = (a d * b d : ℕ) := by rw [Nat.div_add_mod]
    have l : |u * v * ((a d * b d % 4096 : ℕ) : ℝ)| ≤ |u * v| * 4096 := by
      rw [abs_mul, Nat.abs_cast]; gcongr; /-> ⊢ ↑(a d * b d % 4096) ≤ 4096 -/ exact_mod_cast (Nat.mod_lt _ (by norm_num)).le
    refine le_of_eq_of_le ?_ (((abs_sub _ _).trans (add_le_add ih l)).trans_eq (by push_cast; /-> ⊢ |u * v| * (4096 * ↑d) + |u * v| * 4096 = |u * v| * (4096 * (↑d + 1)) -/ ring))
    --> ⊢ … = |u * v * (4096 * ↑(∑ k ∈ range d, a k * b k / 4096) - 2147483648 * ↑(∑ k ∈ range d, a k + ∑ k ∈ range d, b k) + ↑d * 4611686018427387904) - ∑ k ∈ range d, u * (↑(a k) - 2147483648) * (v * (↑(b k) - 2147483648)) - u * v * ↑(a d * b d % 4096)|
    congr 1; simp only [sum_range_succ]; push_cast at e ⊢; /-> e : 4096 * ↑(a d * b d / 4096) + ↑(a d * b d % 4096) = ↑(a d) * ↑(b d)  ⊢ (long) -/ linear_combination u * v * e
theorem frob {H D : ℕ → ℕ → ℝ} {δ : ℝ} (p : 0 < δ) (s : ∀ i j, H i j = H j i)
    (h : ∑ m ∈ range d, ∑ k ∈ range (m + 1), (2 * H m k - D m k - D k m) ^ 2 ≤ 2 * δ ^ 2) (x) : quad d H x ≤ quad d D x + δ * n2 d x := by
  have a := quad_sq_le (n := d) (A := fun m k => 2 * H m k - D m k - D k m) x
  --> a : quad d (fun m k => 2 * H m k - D m k - D k m) x ^ 2 ≤ (∑ i ∈ range d, ∑ j ∈ range d, (2 * H i j - D i j - D j i) ^ 2) * (∑ i ∈ range d, x i ^ 2) ^ 2
  rw [qsub, qsub, qmul, qtr D] at a
  --> a : (2 * quad d H x - quad d D x - quad d D x) ^ 2 ≤ …
  have b : ∑ m ∈ range d, ∑ k ∈ range d, (2 * H m k - D m k - D k m) ^ 2 ≤ 2 * (2 * δ ^ 2) := by
    refine le_trans ?_ (mul_le_mul_of_nonneg_left h zero_le_two)
    --> ⊢ … ≤ 2 * ∑ m ∈ range d, ∑ k ∈ range (m + 1), (2 * H m k - D m k - D k m) ^ 2
    rw [sum_half]; simp only [mul_sum]; refine sum_le_sum fun m _ => sum_le_sum fun k _ => ?_
    --> m : ℕ;  x✝¹ : m ∈ range d;  k : ℕ;  x✝ : k ∈ range (m + 1)
    --> ⊢ hw m k * ((2 * H m k - D m k - D k m) ^ 2 + (2 * H k m - D k m - D m k) ^ 2) ≤ 2 * (2 * H m k - D m k - D k m) ^ 2
    rw [s k m, hw]; /-> ⊢ (if m = k then 1 / 2 else 1) * ((2 * H m k - D m k - D k m) ^ 2 + (2 * H m k - D k m - D m k) ^ 2) ≤ 2 * (2 * H m k - D m k - D k m) ^ 2 -/ split_ifs <;> linarith [sq_nonneg (2 * H m k - D m k - D k m)]
  have c := abs_le_of_sq_le_sq' (b := 2 * δ * n2 d x) ((a.trans (mul_le_mul_of_nonneg_right b (sq_nonneg _))).trans_eq (by unfold n2; /-> ⊢ 2 * (2 * δ ^ 2) * (∑ i ∈ range d, x i ^ 2) ^ 2 = (2 * δ * ∑ i ∈ range d, x i ^ 2) ^ 2 -/ ring))
    (by have := n2_nn d x; /-> this : 0 ≤ n2 d x  ⊢ 0 ≤ 2 * δ * n2 d x -/ positivity)
  --> c : -(2 * δ * n2 d x) ≤ 2 * quad d H x - quad d D x - quad d D x ∧ 2 * quad d H x - quad d D x - quad d D x ≤ 2 * δ * n2 d x
  linarith [c.2]
end W
end
end

-- Module Mat
def Mat.Facts : Prop :=
  (((Numerics.«moff» (0 : ℕ)) = (0 : ℕ)) ∧ (((Numerics.«moff» (4 : ℕ)) = Numerics.«nn») ∧ (∀ «b» : ℕ, «b» < (4 : ℕ) → (((Numerics.«moff» («b» + (1 : ℕ))) = ((Numerics.«moff» «b») + (Numerics.«msz» «b»))) ∧ (∀ «i» : ℕ, «i» < (Numerics.«msz» «b») → ((Numerics.«mbk» … (the rest restates the numerics in Lean)
section
noncomputable section
namespace W
open QM Finset Numerics
theorem mat_blocks (F : Mat.Facts) (z : ℕ → ℝ) : ∃ c : ℕ → ℝ,
    quad nn (mD 1) z + quad nn (mD 0) c ≤ 2 * ∑ i ∈ range nn, c i * z i + mde * (n2 nn z + n2 nn c) := by
  obtain ⟨⟨o0, o4, ob⟩, -, ⟨-, ee, -⟩, ck, -⟩ := F
  --> o0 : moff 0 = 0;  o4 : moff 4 = nn
  --> ob : ∀ b < 4, moff (b + 1) = moff b + msz b ∧ ∀ i < msz b, mbk (moff b + i) = b;  ee : 0 < mee
  --> ck : ∀ b < 4, ↑(msz b) * (mu 2 + |mu 1 * mu 0| * (4096 * ↑(msz b))) ≤ 2 * mde ∧ ↑(msz b) * (|mu 0 * mu 2| * (4096 * ↑(msz b))) ≤ mee ∧ (∀ j < msz b, ∀ k < msz b, |mu 2 * (↑(mT (moff b + j) k) - 2147483648) - mT1 (moff b + j) k| ≤ mu 2) ∧ psd (msz b) fun i j => mu 0 * (↑(mB (moff b + i) j) - 2147483648) - mW (moff b + i) (moff b + j) (msz b) - if i = j then 2 * mee else 0
  have one (b) (hb : b < 4) := by
    refine block_ok (d := msz b) (B := fun i j => mu 0 * (mB (moff b + i) j - 2147483648)) (X := fun i j => mu 1 * (mX (moff b + i) j - 2147483648))
      (T := fun k j => mu 2 * (mT (moff b + j) k - 2147483648)) (V := fun i j => mW (moff b + i) (moff b + j) (msz b))
      ee ?_ ?_ (ck b hb).1 ?_ (ck b hb).2.1 (ck b hb).2.2.2 fun i => z (moff b + i)
    --> ⊢ ∀ i < msz b, ∀ j < msz b, mu 0 * (↑(mB (moff b + i) j) - 2147483648) = mu 0 * (↑(mB (moff b + j) i) - 2147483648)
    all_goals intro i hi j hj; have p := (ob b hb).2 i hi; have q := (ob b hb).2 j hj
    --> i : ℕ;  hi : i < msz b;  j : ℕ;  hj : j < msz b;  p : mbk (moff b + i) = b;  q : mbk (moff b + j) = b
    · simp only [mB, p, q, hi, hj, if_true, Nat.add_sub_cancel_left, mq1, max_comm j i, min_comm j i]
    --> i : ℕ;  hi : i < msz b;  j : ℕ;  hj : j < msz b;  p : mbk (moff b + i) = b;  q : mbk (moff b + j) = b
    --> ⊢ |mu 2 * (↑(mT (moff b + j) i) - 2147483648) - ∑ l ∈ range (msz b), mu 1 * (↑(mX (moff b + i) l) - 2147483648) * (mu 0 * (↑(mB (moff b + j) l) - 2147483648))| ≤ mu 2 + |mu 1 * mu 0| * (4096 * ↑(msz b))
    · refine (abs_sub_le _ _ _).trans (add_le_add ((ck b hb).2.2.1 j hj i hi) ?_)
      --> ⊢ |mT1 (moff b + j) i - …| ≤ |mu 1 * mu 0| * (4096 * ↑(msz b))
      simp only [mT1, p, q, hi, if_true, mT0, mXs, mBs, mfix]; /-> ⊢ |mu 1 * mu 0 * (4096 * ↑(∑ x ∈ range (msz b), mX (moff b + i) x * mB (moff b + j) x / 4096) - 2147483648 * ↑(∑ x ∈ range (msz b), mX (moff b + i) x + ∑ x ∈ range (msz b), mB (moff b + j) x) + ↑(msz b) * 4611686018427387904) - …| ≤ |mu 1 * mu 0| * (4096 * ↑(msz b)) -/ exact mm_err ..
    --> i : ℕ;  hi : i < msz b;  j : ℕ;  hj : j < msz b;  p : mbk (moff b + i) = b;  q : mbk (moff b + j) = b
    --> ⊢ |mW (moff b + i) (moff b + j) (msz b) - ∑ k ∈ range (msz b), mu 0 * (↑(mB (moff b + i) k) - 2147483648) * (mu 2 * (↑(mT (moff b + j) k) - 2147483648))| ≤ |mu 0 * mu 2| * (4096 * ↑(msz b))
    · simp only [mW, p, q, mTs, mBs, mfix]; /-> ⊢ |mu 0 * mu 2 * (4096 * ↑(∑ k ∈ range (msz b), mB (moff b + i) k * mT (moff b + j) k / 4096) - 2147483648 * ↑(∑ x ∈ range (msz b), mB (moff b + i) x + ∑ x ∈ range (msz b), mT (moff b + j) x) + ↑(msz b) * 4611686018427387904) - …| ≤ |mu 0 * mu 2| * (4096 * ↑(msz b)) -/ exact mm_err ..
  --> one : ∀ b < 4, ∃ c, (quad (msz b) (fun i j => mu 1 * (↑(mX (moff b + i) j) - 2147483648)) fun i => z (moff b + i)) + quad (msz b) (fun i j => mu 0 * (↑(mB (moff b + i) j) - 2147483648)) c ≤ 2 * ∑ i ∈ range (msz b), c i * z (moff b + i) + mde * ((n2 (msz b) fun i => z (moff b + i)) + n2 (msz b) c)
  choose! c hc using one
  --> c : ℕ → ℕ → ℝ
  --> hc : ∀ b < 4, (quad (msz b) (fun i j => mu 1 * (↑(mX (moff b + i) j) - 2147483648)) fun i => z (moff b + i)) + quad (msz b) (fun i j => mu 0 * (↑(mB (moff b + i) j) - 2147483648)) (c b) ≤ 2 * ∑ i ∈ range (msz b), c b i * z (moff b + i) + mde * ((n2 (msz b) fun i => z (moff b + i)) + n2 (msz b) (c b))
  have S (f : ℕ → ℝ) : ∑ m ∈ range nn, f m = ∑ b ∈ range 4, ∑ i ∈ range (msz b), f (moff b + i) := by
    have : ∀ k ≤ 4, ∑ m ∈ range (moff k), f m = ∑ b ∈ range k, ∑ i ∈ range (msz b), f (moff b + i) := by
      intro k; induction k with
      --> ⊢ 0 ≤ 4 → ∑ m ∈ range (moff 0), f m = ∑ b ∈ range 0, ∑ i ∈ range (msz b), f (moff b + i)
      | zero => simp [o0]
      --> k : ℕ;  ih : k ≤ 4 → ∑ m ∈ range (moff k), f m = ∑ b ∈ range k, ∑ i ∈ range (msz b), f (moff b + i)
      --> ⊢ k + 1 ≤ 4 → ∑ m ∈ range (moff (k + 1)), f m = ∑ b ∈ range (k + 1), ∑ i ∈ range (msz b), f (moff b + i)
      | succ k ih => intro h; /-> h : k + 1 ≤ 4 -/ rw [(ob k h).1, sum_range_add, ih (by omega), sum_range_succ]
    rw [← o4, this 4 le_rfl]
  have bk (b) (hb : b ∈ range 4) (i) (hi : i ∈ range (msz b)) := (ob b (mem_range.1 hb)).2 i (mem_range.1 hi)
  --> bk : ∀ b ∈ range 4, ∀ i ∈ range (msz b), mbk (moff b + i) = b
  have Q (t x) : quad nn (mD t) x = ∑ b ∈ range 4, quad (msz b)
      (fun i j => mu t * (((if t = 0 then mB (moff b + i) j else mX (moff b + i) j : ℕ) : ℝ) - 2147483648)) fun i => x (moff b + i) := by
    rw [quad, S]; refine sum_congr rfl fun b hb => sum_congr rfl fun i hi => ?_
    --> b : ℕ;  hb : b ∈ range 4;  i : ℕ;  hi : i ∈ range (msz b)
    --> ⊢ ∑ j ∈ range nn, x (moff b + i) * mD t (moff b + i) j * x j = ∑ j ∈ range (msz b), (fun i => x (moff b + i)) i * … i j * (fun i => x (moff b + i)) j
    rw [S, sum_eq_single_of_mem b hb fun a ha ne => sum_eq_zero fun j hj => by rw [mD, bk b hb i hi, bk a ha j hj, if_neg ne.symm]; /-> a : ℕ;  ha : a ∈ range 4;  ne : a ≠ b;  j : ℕ;  hj : j ∈ range (msz a)  ⊢ x (moff b + i) * 0 * x (moff a + j) = 0 -/ ring]
    --> ⊢ ∑ x_1 ∈ range (msz b), x (moff b + i) * mD t (moff b + i) (moff b + x_1) * x (moff b + x_1) = …
    exact sum_congr rfl fun j hj => by rw [mD, bk b hb i hi, bk b hb j hj, if_pos rfl, Nat.add_sub_cancel_left]
  obtain ⟨C, hC⟩ : ∃ C : ℕ → ℝ, ∀ b ∈ range 4, ∀ i ∈ range (msz b), C (moff b + i) = c b i :=
    ⟨fun m => c (mbk m) (m - moff (mbk m)), fun b hb i hi => by simp only [bk b hb i hi, Nat.add_sub_cancel_left]⟩
  use C
  --> ⊢ quad nn (mD 1) z + quad nn (mD 0) C ≤ 2 * ∑ i ∈ range nn, C i * z i + mde * (n2 nn z + n2 nn C)
  rw [Q, Q, n2, n2, S, S, S, ← sum_add_distrib, ← sum_add_distrib, mul_sum, mul_sum, ← sum_add_distrib]
  refine sum_le_sum fun b hb => ?_
  --> b : ℕ;  hb : b ∈ range 4
  --> ⊢ ((quad (msz b) (fun i j => mu 1 * (↑(if 1 = 0 then mB (moff b + i) j else mX (moff b + i) j) - 2147483648)) fun i => z (moff b + i)) + quad (msz b) (fun i j => mu 0 * (↑(if 0 = 0 then mB (moff b + i) j else mX (moff b + i) j) - 2147483648)) fun i => C (moff b + i)) ≤ 2 * ∑ i ∈ range (msz b), C (moff b + i) * z (moff b + i) + mde * (∑ i ∈ range (msz b), z (moff b + i) ^ 2 + ∑ i ∈ range (msz b), C (moff b + i) ^ 2)
  simpa +contextual only [quad, n2, hC b hb, if_true, one_ne_zero, if_false] using hc b (mem_range.1 hb)
theorem mat_ok (F : Mat.Facts) (z : ℕ → ℝ) : ∃ c : ℕ → ℝ, quad nn mXd z ≤ 2 * ∑ I ∈ range nn, c I * z I - quad nn wB c := by
  have h := F.2.1
  --> h : ∀ m < nn, mI m < nn ∧ mpos m < nn ∧ mpos (mI m) = m ∧ mI (mpos m) = m ∧ mpr m < nn ∧ mpr (mpr m) = m ∧ mal (mpr m) = -mal m ∧ 0 < msc m
  simp only [← mem_range (n := nn)] at h
  --> h : ∀ m ∈ range nn, mI m ∈ range nn ∧ mpos m ∈ range nn ∧ mpos (mI m) = m ∧ mI (mpos m) = m ∧ mpr m ∈ range nn ∧ …
  have S1 (f : ℕ → ℝ) : ∑ m ∈ range nn, f (mI m) = ∑ I ∈ range nn, f I :=
    sum_nbij' mI mpos (fun m g => (h m g).1) (fun m g => (h m g).2.1) (fun m g => (h m g).2.2.1) (fun m g => (h m g).2.2.2.1) fun _ _ => rfl
  have pp (m g) := (h m g).2.2.2.2.2.1
  --> pp : ∀ m ∈ range nn, mpr (mpr m) = m
  have pm (m g) := (h m g).2.2.2.2.1
  --> pm : ∀ m ∈ range nn, mpr m ∈ range nn
  have pI (m g) := (h m g).2.2.1
  --> pI : ∀ m ∈ range nn, mpos (mI m) = m
  let T (x : ℕ → ℝ) (m : ℕ) := mal m * x m + x (mpr m)
  have adj (x y : ℕ → ℝ) : ∑ m ∈ range nn, T x m * y m = ∑ m ∈ range nn, x m * T y m := by
    simp only [T, add_mul, mul_add, sum_add_distrib]; congr 1
    --> ⊢ ∑ x_1 ∈ range nn, mal x_1 * x x_1 * y x_1 = ∑ x_1 ∈ range nn, x x_1 * (mal x_1 * y x_1)
    · sc; /-> x✝¹ : ℕ;  x✝ : x✝¹ ∈ range nn  ⊢ mal x✝¹ * x x✝¹ * y x✝¹ = x x✝¹ * (mal x✝¹ * y x✝¹) -/ ring
    --> ⊢ ∑ x_1 ∈ range nn, x (mpr x_1) * y x_1 = ∑ x_1 ∈ range nn, x x_1 * y (mpr x_1)
    · exact sum_nbij' mpr mpr pm pm pp pp fun m g => by rw [pp m g]
  have Q (t) (ht : t < 2) (x : ℕ → ℝ) : quad nn (mF t) (T fun m => msf t m * x m) + mde * n2 nn x ≤ quad nn (mD t) x := by
    have a := frob (d := nn) (H := mH t) (D := mD t) F.2.2.1.1 (fun i j => by simp only [mH, eq_comm (a := j)]; ring) (F.2.2.1.2.2 t ht) x
    --> a : quad nn (mH t) x ≤ quad nn (mD t) x + mde * n2 nn x
    have b (y) : quad nn (mF t) (T y) = quad nn (mR t) y := by
      simp only [quad, mul_assoc, ← mul_sum, mul_comm (mF _ _ _), adj]; sc; congr 1
      --> x✝ : x✝¹ ∈ range nn
      --> ⊢ T (fun m => ∑ m_1 ∈ range nn, y m_1 * T (mF t m) m_1) x✝¹ = ∑ i ∈ range nn, mR t x✝¹ i * y i
      simp only [T, mR, mul_sum, ← sum_add_distrib]; sc; /-> x✝² : x✝³ ∈ range nn  ⊢ mal x✝³ * (y x✝¹ * (mal x✝¹ * mF t x✝³ x✝¹ + mF t x✝³ (mpr x✝¹))) + y x✝¹ * (mal x✝¹ * mF t (mpr x✝³) x✝¹ + mF t (mpr x✝³) (mpr x✝¹)) = (mal x✝³ * (mal x✝¹ * mF t x✝³ x✝¹ + mF t x✝³ (mpr x✝¹)) + (mal x✝¹ * mF t (mpr x✝³) x✝¹ + mF t (mpr x✝³) (mpr x✝¹))) * y x✝¹ -/ ring
    have c : quad nn (mH t) x = quad nn (fun m k => 0.5 * (mR t m k + mR t k m)) (fun m => msf t m * x m) + 2 * mde * n2 nn x := by
      unfold mH; rw [qadd, qdiag]; congr 1; unfold quad; sc; sc; /-> x✝² : x✝³ ∈ range nn;  x✝ : x✝¹ ∈ range nn  ⊢ x x✝³ * (fun m k => msf t m * msf t k * (mR t m k + mR t k m) * 0.5) x✝³ x✝¹ * x x✝¹ = (fun m => msf t m * x m) x✝³ * … x✝³ x✝¹ * (fun m => msf t m * x m) x✝¹ -/ ring
    rw [qmul, qadd, qtr (mR t)] at c
    --> c : quad nn (mH t) x = 0.5 * ((quad nn (mR t) fun m => msf t m * x m) + quad nn (mR t) fun m => msf t m * x m) + 2 * mde * n2 nn x
    rw [b]; /-> ⊢ (quad nn (mR t) fun m => msf t m * x m) + mde * n2 nn x ≤ quad nn (mD t) x -/ linarith
  obtain ⟨c, hc⟩ := mat_blocks F fun m => msc m * T (fun m => z (mI m)) m
  --> c : ℕ → ℝ
  --> hc : (quad nn (mD 1) fun m => msc m * T (fun m => z (mI m)) m) + quad nn (mD 0) c ≤ 2 * ∑ i ∈ range nn, c i * (msc i * T (fun m => z (mI m)) i) + mde * ((n2 nn fun m => msc m * T (fun m => z (mI m)) m) + n2 nn c)
  use fun I => T (fun m => msf 0 m * c m) (mpos I)
  --> ⊢ quad nn mXd z ≤ 2 * ∑ I ∈ range nn, (fun I => T (fun m => msf 0 m * c m) (mpos I)) I * z I - quad nn wB fun I => T (fun m => msf 0 m * c m) (mpos I)
  have a := Q 0 (by omega) c
  --> a : quad nn (mF 0) (T fun m => msf 0 m * c m) + mde * n2 nn c ≤ quad nn (mD 0) c
  have b := Q 1 (by omega) fun m => msc m * T (fun m => z (mI m)) m
  --> b : (quad nn (mF 1) (T fun m => msf 1 m * (msc m * T (fun m => z (mI m)) m)) + mde * n2 nn fun m => msc m * T (fun m => z (mI m)) m) ≤ quad nn (mD 1) fun m => msc m * T (fun m => z (mI m)) m
  have R (A x) : quad nn A x = quad nn (fun m k => A (mI m) (mI k)) fun m => x (mI m) := by
    unfold quad; rw [← S1]; sc; /-> x✝¹ : ℕ;  x✝ : x✝¹ ∈ range nn  ⊢ ∑ j ∈ range nn, x (mI x✝¹) * A (mI x✝¹) j * x j = ∑ j ∈ range nn, (fun m => x (mI m)) x✝¹ * (fun m k => A (mI m) (mI k)) x✝¹ j * (fun m => x (mI m)) j -/ rw [← S1]
  have e1 : quad nn mXd z = quad nn (mF 1) (T fun m => msf 1 m * (msc m * T (fun m => z (mI m)) m)) := by
    rw [R]; refine qcongr (fun _ _ _ _ => by rw [mF, if_neg one_ne_zero]) fun m g => ?_
    --> m : ℕ;  g : m ∈ range nn  ⊢ z (mI m) = T (fun m => msf 1 m * (msc m * T (fun m => z (mI m)) m)) m
    obtain ⟨u, v⟩ := (h m g).2.2.2.2.2.2
    --> u : mal (mpr m) = -mal m;  v : 0 < msc m
    have w := (h _ (pm m g)).2.2.2.2.2.2.2
    --> w : 0 < msc (mpr m)
    simp only [T, msf, one_ne_zero, if_false, u, pp m g, neg_sq]; field_simp; /-> ⊢ z (mI m) * (mal m ^ 2 + 1) = mal m * (z (mI m) * mal m + z (mI (mpr m))) + (-(mal m * z (mI (mpr m))) + z (mI m)) -/ ring
  have e2 : quad nn wB (fun I => T (fun m => msf 0 m * c m) (mpos I)) = quad nn (mF 0) (T fun m => msf 0 m * c m) := by
    rw [R]; /-> ⊢ (quad nn (fun m k => wB (mI m) (mI k)) fun m => T (fun m => msf 0 m * c m) (mpos (mI m))) = … -/ exact qcongr (fun _ _ _ _ => by rw [mF, if_pos rfl]) fun m g => by rw [pI m g]
  have e3 : ∑ I ∈ range nn, T (fun m => msf 0 m * c m) (mpos I) * z I = ∑ m ∈ range nn, c m * (msc m * T (fun m => z (mI m)) m) := by
    rw [← S1]; simp +contextual only [pI]; rw [adj]; sc; rw [msf, if_pos rfl]; /-> x✝¹ : ℕ;  x✝ : x✝¹ ∈ range nn  ⊢ msc x✝¹ * c x✝¹ * T (fun x => z (mI x)) x✝¹ = c x✝¹ * (msc x✝¹ * T (fun m => z (mI m)) x✝¹) -/ ring
  linarith
end W
end
end

-- Module Cover
def Cover.Facts : Prop :=
  (((0 : ℝ) < (Numerics.«vd»)) ∧ (∀ «w» : ℕ, «w» < (2 : ℕ) → (∀ «i» : ℕ, «i» < (8 : ℕ) → (∀ «j» : ℕ, «j» < (8 : ℕ) → (∀ «k» : ℕ, «k» < (8 : ℕ) → ((Numerics.«vtop» «w» «i» «j» «k») = (0 : ℕ))))))) ∧
  (∀ «c» : ℕ, «c» < (Numerics.«vn» (0 : ℕ)) → (((|(Numerics.«vr» «c»)|) + (max (|(Numerics.«vx» «c»)|) (max (|(Numerics.«vy» «c»)|) (|(Numerics.«vz» «c»)|)))) ≤ ((32 : ℝ) * (Numerics.«vd»)))) ∧
  ((∀ «w» : ℕ, «w» < (2 : ℕ) → ((0 : ℝ) < ((Numerics.«v0» «w») + (∑ «c» ∈ Finset.range (Numerics.«vn» «w»), (Numerics.«vf» «w» «c»))))) ∧ (∀ «A» : ℕ, «A» < (4 : ℕ) → ((Numerics.«kn» (((2 : ℕ) * («A» + (1 : ℕ))) + (2 : ℕ))) ≤ (64 : ℕ)))) ∧
  True
section
noncomputable section
namespace W
open QM Finset Numerics Real
theorem hoeff {θ : ℝ} (h0 : 0 ≤ θ) (h1 : θ ≤ 1) (D : ℝ) : (1 - θ) * exp (D * -θ) + θ * exp (D * (1 - θ)) ≤ exp (D ^ 2 / 8) := …  -- left out, as it's proved elsewhere
theorem vnd_bd {a d θ : ℝ} (ha : 0 ≤ a) (hd : 0 < d) (h0 : 0 ≤ θ) (h1 : θ ≤ 1) (w t : ℝ) :
    0 ≤ (1 - θ) * vnd w a t d + θ * vnd w a (t + d) d ∧
    (w < 0 → exp (-a * (t + θ * d) ^ 2) ≤ (1 - θ) * vnd w a t d + θ * vnd w a (t + d) d) ∧
    (¬w < 0 → (1 - θ) * vnd w a t d + θ * vnd w a (t + d) d ≤ exp (-a * (t + θ * d) ^ 2)) := by
  have h2 := sub_nonneg.2 h1
  --> h2 : 0 ≤ 1 - θ
  have n : 0 ≤ a * d ^ 2 := by positivity
  refine ⟨by unfold vnd; positivity, fun h => ?_, fun h => ?_⟩ <;> simp only [vnd, h, if_true, if_false]
  --> h : w < 0
  --> ⊢ rexp (-a * (t + θ * d) ^ 2) ≤ (1 - θ) * rexp (-a * t ^ 2 + a * d ^ 2 / 4) + θ * rexp (-a * (t + d) ^ 2 + a * d ^ 2 / 4)
  · refine le_trans (exp_le_exp.2 ?_) (convexOn_exp.2 trivial trivial h2 h0 (by ring))
    --> ⊢ -a * (t + θ * d) ^ 2 ≤ (1 - θ) • (-a * t ^ 2 + a * d ^ 2 / 4) + θ • (-a * (t + d) ^ 2 + a * d ^ 2 / 4)
    simp only [smul_eq_mul]; /-> ⊢ -a * (t + θ * d) ^ 2 ≤ (1 - θ) * (-a * t ^ 2 + a * d ^ 2 / 4) + θ * (-a * (t + d) ^ 2 + a * d ^ 2 / 4) -/ linarith [mul_nonneg n (sq_nonneg (θ - 1 / 2))]
  --> h : ¬w < 0
  --> ⊢ (1 - θ) * rexp (-a * t ^ 2 + -((a * d * (2 * |t| + d)) ^ 2 / 8)) + θ * rexp (-a * (t + d) ^ 2 + -((a * d * (2 * |t + d| + d)) ^ 2 / 8)) ≤ rexp (-a * (t + θ * d) ^ 2)
  · obtain ⟨D, e⟩ : ∃ D, D = -(a * d * (2 * t + d)) := ⟨_, rfl⟩
    have b (u) (h : |2 * t + d| ≤ u) : D ^ 2 ≤ (a * d * u) ^ 2 := by
      rw [e, neg_sq, mul_pow, mul_pow _ u, ← sq_abs (2 * t + d)]; /-> ⊢ (a * d) ^ 2 * |2 * t + d| ^ 2 ≤ (a * d) ^ 2 * u ^ 2 -/ gcongr
    have b0 := b (2 * |t| + d) (by grind)
    --> b0 : D ^ 2 ≤ (a * d * (2 * |t| + d)) ^ 2
    have b1 := b (2 * |t + d| + d) (by grind)
    --> b1 : D ^ 2 ≤ (a * d * (2 * |t + d| + d)) ^ 2
    have m := mul_nonneg n (mul_nonneg h0 h2)
    --> m : 0 ≤ a * d ^ 2 * (θ * (1 - θ))
    have H := mul_le_mul_of_nonneg_right (hoeff h0 h1 D) (exp_pos (-a * (t + θ * d) ^ 2 - D ^ 2 / 8)).le
    --> H : ((1 - θ) * rexp (D * -θ) + θ * rexp (D * (1 - θ))) * rexp (-a * (t + θ * d) ^ 2 - D ^ 2 / 8) ≤ rexp (D ^ 2 / 8) * rexp (-a * (t + θ * d) ^ 2 - D ^ 2 / 8)
    rw [add_mul, mul_assoc, mul_assoc θ, ← exp_add, ← exp_add, ← exp_add, add_sub_cancel] at H
    --> H : (1 - θ) * rexp (D * -θ + (-a * (t + θ * d) ^ 2 - D ^ 2 / 8)) + θ * rexp (D * (1 - θ) + (-a * (t + θ * d) ^ 2 - D ^ 2 / 8)) ≤ rexp (-a * (t + θ * d) ^ 2)
    refine le_trans (add_le_add (mul_le_mul_of_nonneg_left (exp_le_exp.2 ?_) h2) (mul_le_mul_of_nonneg_left (exp_le_exp.2 ?_) h0)) H <;>
      subst e <;> linarith
theorem split_iv (n : ℕ) {X d x : ℝ} (h : x ∈ Set.Icc X (X + (n + 1) * d)) : ∃ i < n + 1, x ∈ Set.Icc (X + i * d) (X + i * d + d) := by
  induction n with
  --> h : x ∈ Set.Icc X (X + (↑0 + 1) * d)  ⊢ ∃ i < 0 + 1, x ∈ Set.Icc (X + ↑i * d) (X + ↑i * d + d)
  | zero => exact ⟨0, by omega, by simpa using h⟩
  | succ n ih =>
    --> ih : x ∈ Set.Icc X (X + (↑n + 1) * d) → ∃ i < n + 1, x ∈ Set.Icc (X + ↑i * d) (X + ↑i * d + d)
    --> h : x ∈ Set.Icc X (X + (↑(n + 1) + 1) * d)
    --> ⊢ ∃ i < n + 1 + 1, x ∈ Set.Icc (X + ↑i * d) (X + ↑i * d + d)
    by_cases g : x ≤ X + (n + 1) * d
    --> g : x ≤ X + (↑n + 1) * d
    · obtain ⟨i, a, b⟩ := ih ⟨h.1, g⟩; /-> i : ℕ;  a : i < n + 1;  b : x ∈ Set.Icc (X + ↑i * d) (X + ↑i * d + d) -/ exact ⟨i, by omega, b⟩
    --> g : ¬x ≤ X + (↑n + 1) * d
    · exact ⟨n + 1, by omega, by push_cast; linarith, by linarith [h.2]⟩
def vT (w c : ℕ) (x y z : ℝ) : ℝ := vw w c * exp (-va c * ds x y z (vx c) (vy c) (vz c))
def vF (w : ℕ) (x y z : ℝ) : ℝ := v0 w + ∑ c ∈ range (vn w), vT w c x y z
theorem va_nn (c) : 0 ≤ va c := by unfold va; split_ifs; /-> h✝ : c < cN  ⊢ 0 ≤ ca c -/ exacts [(exp_pos _).le, kt_nn _ _]
theorem vf_le (w) {c x y z} (h : vr c ^ 2 ≤ ds x y z (vx c) (vy c) (vz c)) : vf w c ≤ vT w c x y z :=
  (mul_le_mul_of_nonpos_left (exp_le_exp.2 (by nlinarith [va_nn c])) (min_le_right _ _)).trans
    (mul_le_mul_of_nonneg_right (min_le_left _ _) (exp_pos _).le)
def cnt (r : ℕ → ℕ) (n : ℕ) : ℕ := ∑ e ∈ range n, if r e = 0 then 0 else 1
def idx (r : ℕ → ℕ) (n t : ℕ) : ℕ := ∑ c ∈ range n, if (if r c = 0 then 0 else cnt r c + 1) = t + 1 then c else 0
theorem pack (r : ℕ → ℕ) (f : ℕ → ℝ) (n) : (∀ t, cnt r n ≤ t → idx r n t = 0) ∧
    ∑ t ∈ range (cnt r n), f (idx r n t) = ∑ c ∈ range n, if r c = 0 then 0 else f c := by
  induction n with
  --> ⊢ (∀ (t : ℕ), cnt r 0 ≤ t → idx r 0 t = 0) ∧ ∑ t ∈ range (cnt r 0), f (idx r 0 t) = ∑ c ∈ range 0, if r c = 0 then 0 else f c
  | zero => simp [cnt, idx]
  | succ n ih =>
    --> ih : (∀ (t : ℕ), cnt r n ≤ t → idx r n t = 0) ∧ ∑ t ∈ range (cnt r n), f (idx r n t) = ∑ c ∈ range n, if r c = 0 then 0 else f c
    --> ⊢ (∀ (t : ℕ), cnt r (n + 1) ≤ t → idx r (n + 1) t = 0) ∧ ∑ t ∈ range (cnt r (n + 1)), f (idx r (n + 1) t) = ∑ c ∈ range (n + 1), if r c = 0 then 0 else f c
    have a : cnt r (n + 1) = cnt r n + if r n = 0 then 0 else 1 := sum_range_succ _ _
    have b (t) : idx r (n + 1) t = idx r n t + if (if r n = 0 then 0 else cnt r n + 1) = t + 1 then n else 0 := sum_range_succ _ _
    rw [sum_range_succ _ n, ← ih.2]
    --> ⊢ … ∧ … = ∑ t ∈ range (cnt r n), f (idx r n t) + if r n = 0 then 0 else f n
    by_cases h : r n = 0
    --> h : r n = 0
    · simpa [a, b, h] using ih.1
    --> h : ¬r n = 0
    simp only [a, b, h, if_false]
    --> ⊢ (∀ (t : ℕ), cnt r n + 1 ≤ t → (idx r n t + if cnt r n + 1 = t + 1 then n else 0) = 0) ∧ ∑ x ∈ range (cnt r n + 1), f (idx r n x + if cnt r n + 1 = x + 1 then n else 0) = … + f n
    refine ⟨fun t l => by rw [ih.1 t (by omega), if_neg (by omega)], ?_⟩
    --> ⊢ ∑ x ∈ range (cnt r n + 1), f (idx r n x + if cnt r n + 1 = x + 1 then n else 0) = ∑ t ∈ range (cnt r n), f (idx r n t) + f n
    rw [sum_range_succ, ih.1 _ le_rfl, if_pos rfl, zero_add, add_left_inj]
    --> ⊢ ∑ x ∈ range (cnt r n), … = …
    exact sum_congr rfl fun t l => by rw [if_neg (by have := mem_range.1 l; omega), add_zero]
theorem vblk_ok {w X Y Z d x y z} (hd : 0 < d) (h : vblk w X Y Z d = 0) (hx : x ∈ Set.Icc X (X + 8 * d))
    (hy : y ∈ Set.Icc Y (Y + 8 * d)) (hz : z ∈ Set.Icc Z (Z + 8 * d)) : 0 ≤ vF w x y z := by
  let N (c i j k : ℕ) : ℝ := if vnear c X Y Z d = 0 then vf w c else
    vw w c * vnd (vw w c) (va c) (X + i * d - vx c) d * vnd (vw w c) (va c) (Y + j * d - vy c) d * vnd (vw w c) (va c) (Z + k * d - vz c) d
  have H (i j k) (hi : i < 9 := by omega) (hj : j < 9 := by omega) (hk : k < 9 := by omega) : 0 ≤ v0 w + ∑ c ∈ range (vn w), N c i j k := by
    let f (i j k c : ℕ) : ℝ := vw w c * vnd (vw w c) (va c) (X + i * d - vx c) d * vnd (vw w c) (va c) (Y + j * d - vy c) d * vnd (vw w c) (va c) (Z + k * d - vz c) d
    have e : vblk w X Y Z d = ∑ i ∈ range 9, ∑ j ∈ range 9, ∑ k ∈ range 9, if 0 < (v0 w + ∑ c ∈ range (vn w), if vnear c X Y Z d = 0 then vf w c else 0) +
        ∑ t ∈ range (cnt (vnear · X Y Z d) (vn w)), f i j k (idx (vnear · X Y Z d) (vn w) t) then 0 else 1 := by unfold vblk cnt idx; rfl
    rw [e] at h
    --> h : (∑ i ∈ range 9, ∑ j ∈ range 9, ∑ k ∈ range 9, if 0 < (v0 w + ∑ c ∈ range (vn w), if vnear c X Y Z d = 0 then vf w c else 0) + ∑ t ∈ range (cnt (fun x => vnear x X Y Z d) (vn w)), f i j k (idx (fun x => vnear x X Y Z d) (vn w) t) then 0 else 1) = 0
    simp only [fun i j k => (pack (vnear · X Y Z d) (f i j k) (vn w)).2, sum_eq_zero_iff, mem_range, ite_eq_left_iff, one_ne_zero, imp_false, not_not] at h
    --> h : ∀ i < 9, ∀ i_1 < 9, ∀ i_2 < 9, 0 < … + ∑ c ∈ range (vn w), if vnear c X Y Z d = 0 then 0 else f i i_1 i_2 c
    refine (h i hi j hj k hk).le.trans_eq ?_
    --> ⊢ ((v0 w + ∑ c ∈ range (vn w), if vnear c X Y Z d = 0 then vf w c else 0) + ∑ c ∈ range (vn w), if vnear c X Y Z d = 0 then 0 else f i j k c) = …
    rw [add_assoc, ← sum_add_distrib, add_right_inj]; sc; simp only [N, f]; /-> x✝ : x✝¹ ∈ range (vn w)  ⊢ (long) -/ split_ifs <;> simp
  have S {X x} (h : x ∈ Set.Icc X (X + 8 * d)) : ∃ i : ℕ, i < 8 ∧ ∃ θ, 0 ≤ θ ∧ θ ≤ 1 ∧ x = X + i * d + θ * d := by
    obtain ⟨i, a, b, c⟩ := split_iv 7 (X := X) (d := d) (x := x) (by norm_num; /-> ⊢ X ≤ x ∧ x ≤ X + 8 * d -/ exact h)
    --> i : ℕ;  a : i < 7 + 1;  b : X + ↑i * d ≤ x;  c : x ≤ X + ↑i * d + d
    exact ⟨i, a, (x - (X + i * d)) / d, div_nonneg (by linarith) hd.le, (div_le_one hd).2 (by linarith), by field_simp; /-> ⊢ x = X + ↑i * d + (x - (X + ↑i * d)) -/ ring⟩
  have G {X x} (h : x ∈ Set.Icc X (X + 8 * d)) (P) : vgap P X d ^ 2 ≤ (x - P) ^ 2 := by
    rw [← sq_abs (x - P)]; refine pow_le_pow_left₀ (le_max_right _ _) (max_le (max_le ?_ ?_) (abs_nonneg _)) 2 <;>
      linarith [h.1, h.2, le_abs_self (x - P), neg_le_abs (x - P)]
  obtain ⟨i, hi, α, a0, a1, ex⟩ := S hx
  --> i : ℕ;  hi : i < 8;  α : ℝ;  a0 : 0 ≤ α;  a1 : α ≤ 1;  ex : x = X + ↑i * d + α * d
  obtain ⟨j, hj, β, b0, b1, ey⟩ := S hy
  --> j : ℕ;  hj : j < 8;  β : ℝ;  b0 : 0 ≤ β;  b1 : β ≤ 1;  ey : y = Y + ↑j * d + β * d
  obtain ⟨k, hk, γ, c0, c1, ez⟩ := S hz
  --> k : ℕ;  hk : k < 8;  γ : ℝ;  c0 : 0 ≤ γ;  c1 : γ ≤ 1;  ez : z = Z + ↑k * d + γ * d
  have M {θ : ℝ} (h0 : 0 ≤ θ) (h1 : θ ≤ 1) {f g : ℕ → ℝ} (hf : 0 ≤ v0 w + ∑ c ∈ range (vn w), f c) (hg : 0 ≤ v0 w + ∑ c ∈ range (vn w), g c) :
      0 ≤ v0 w + ∑ c ∈ range (vn w), ((1 - θ) * f c + θ * g c) := by
    rw [sum_add_distrib, ← mul_sum, ← mul_sum]; /-> ⊢ 0 ≤ v0 w + ((1 - θ) * ∑ i ∈ range (vn w), f i + θ * ∑ i ∈ range (vn w), g i) -/ linarith [mul_nonneg h0 hg, mul_nonneg (sub_nonneg.2 h1) hf]
  have H1 (i j) (hi : i < 9) (hj : j < 9) := M c0 c1 (H i j k) (H i j (k + 1))
  --> H1 : ∀ (i j : ℕ), i < 9 → j < 9 → 0 ≤ v0 w + ∑ c ∈ range (vn w), ((1 - γ) * N c i j k + γ * N c i j (k + 1))
  have H2 (i) (hi : i < 9) := M b0 b1 (H1 i j hi (by omega)) (H1 i (j + 1) hi (by omega))
  --> H2 : ∀ i < 9, 0 ≤ v0 w + ∑ c ∈ range (vn w), ((1 - β) * ((1 - γ) * N c i j k + γ * N c i j (k + 1)) + β * ((1 - γ) * N c i (j + 1) k + γ * N c i (j + 1) (k + 1)))
  refine (M a0 a1 (H2 i (by omega)) (H2 (i + 1) (by omega))).trans (add_le_add le_rfl (sum_le_sum fun c _ => ?_))
  --> c : ℕ;  x✝ : c ∈ range (vn w)
  --> ⊢ (1 - α) * ((1 - β) * ((1 - γ) * N c i j k + γ * N c i j (k + 1)) + β * ((1 - γ) * N c i (j + 1) k + γ * N c i (j + 1) (k + 1))) + α * ((1 - β) * ((1 - γ) * N c (i + 1) j k + γ * N c (i + 1) j (k + 1)) + β * ((1 - γ) * N c (i + 1) (j + 1) k + γ * N c (i + 1) (j + 1) (k + 1))) ≤ vT w c x y z
  by_cases n : vnear c X Y Z d = 0 <;> simp only [N, n, if_true, if_false]
  --> n : vnear c X Y Z d = 0
  --> ⊢ (1 - α) * ((1 - β) * ((1 - γ) * vf w c + γ * vf w c) + β * ((1 - γ) * vf w c + γ * vf w c)) + α * ((1 - β) * ((1 - γ) * vf w c + γ * vf w c) + β * ((1 - γ) * vf w c + γ * vf w c)) ≤ vT w c x y z
  · simp only [vnear, ite_eq_left_iff, one_ne_zero, imp_false, not_not] at n
    --> n : vr c ^ 2 < vgap (vx c) X d ^ 2 + vgap (vy c) Y d ^ 2 + vgap (vz c) Z d ^ 2
    exact le_of_eq_of_le (by ring) (vf_le w (by unfold ds; /-> ⊢ vr c ^ 2 ≤ (x - vx c) ^ 2 + (y - vy c) ^ 2 + (z - vz c) ^ 2 -/ linarith [G hx (vx c), G hy (vy c), G hz (vz c)]))
  --> n : ¬vnear c X Y Z d = 0  ⊢ (long)
  obtain ⟨p1, p2, p3⟩ := vnd_bd (va_nn c) hd a0 a1 (vw w c) (X + i * d - vx c)
  --> p1 : 0 ≤ (1 - α) * vnd (vw w c) (va c) (X + ↑i * d - vx c) d + α * vnd (vw w c) (va c) (X + ↑i * d - vx c + d) d
  --> p2 : vw w c < 0 → rexp (-va c * (X + ↑i * d - vx c + α * d) ^ 2) ≤ (1 - α) * vnd (vw w c) (va c) (X + ↑i * d - vx c) d + α * vnd (vw w c) (va c) (X + ↑i * d - vx c + d) d
  --> p3 : ¬vw w c < 0 → (1 - α) * vnd (vw w c) (va c) (X + ↑i * d - vx c) d + α * vnd (vw w c) (va c) (X + ↑i * d - vx c + d) d ≤ rexp (-va c * (X + ↑i * d - vx c + α * d) ^ 2)
  --> ⊢ (long)
  obtain ⟨q1, q2, q3⟩ := vnd_bd (va_nn c) hd b0 b1 (vw w c) (Y + j * d - vy c)
  --> q1 : 0 ≤ (1 - β) * vnd (vw w c) (va c) (Y + ↑j * d - vy c) d + β * vnd (vw w c) (va c) (Y + ↑j * d - vy c + d) d
  --> q2 : vw w c < 0 → rexp (-va c * (Y + ↑j * d - vy c + β * d) ^ 2) ≤ (1 - β) * vnd (vw w c) (va c) (Y + ↑j * d - vy c) d + β * vnd (vw w c) (va c) (Y + ↑j * d - vy c + d) d
  --> q3 : ¬vw w c < 0 → (1 - β) * vnd (vw w c) (va c) (Y + ↑j * d - vy c) d + β * vnd (vw w c) (va c) (Y + ↑j * d - vy c + d) d ≤ rexp (-va c * (Y + ↑j * d - vy c + β * d) ^ 2)
  --> ⊢ (long)
  obtain ⟨r1, r2, r3⟩ := vnd_bd (va_nn c) hd c0 c1 (vw w c) (Z + k * d - vz c)
  --> r1 : 0 ≤ (1 - γ) * vnd (vw w c) (va c) (Z + ↑k * d - vz c) d + γ * vnd (vw w c) (va c) (Z + ↑k * d - vz c + d) d
  --> r2 : vw w c < 0 → rexp (-va c * (Z + ↑k * d - vz c + γ * d) ^ 2) ≤ (1 - γ) * vnd (vw w c) (va c) (Z + ↑k * d - vz c) d + γ * vnd (vw w c) (va c) (Z + ↑k * d - vz c + d) d
  --> r3 : ¬vw w c < 0 → (1 - γ) * vnd (vw w c) (va c) (Z + ↑k * d - vz c) d + γ * vnd (vw w c) (va c) (Z + ↑k * d - vz c + d) d ≤ rexp (-va c * (Z + ↑k * d - vz c + γ * d) ^ 2)
  --> ⊢ (long)
  have e (X P : ℝ) (i : ℕ) : X + (i + 1 : ℕ) * d - P = X + i * d - P + d := by push_cast; /-> ⊢ X + (↑i + 1) * d - P = X + ↑i * d - P + d -/ ring
  have T : vT w c x y z = vw w c * (exp (-va c * (X + i * d - vx c + α * d) ^ 2) * exp (-va c * (Y + j * d - vy c + β * d) ^ 2) *
      exp (-va c * (Z + k * d - vz c + γ * d) ^ 2)) := by
    rw [vT, ← exp_add, ← exp_add, ds, ex, ey, ez]; /-> ⊢ vw w c * rexp (-va c * ((X + ↑i * d + α * d - vx c) ^ 2 + (Y + ↑j * d + β * d - vy c) ^ 2 + (Z + ↑k * d + γ * d - vz c) ^ 2)) = vw w c * rexp (-va c * (X + ↑i * d - vx c + α * d) ^ 2 + -va c * (Y + ↑j * d - vy c + β * d) ^ 2 + -va c * (Z + ↑k * d - vz c + γ * d) ^ 2) -/ exact congrArg (vw w c * exp ·) (by ring)
  simp only [e, T]
  by_cases s : vw w c < 0
  --> s : vw w c < 0  ⊢ (long)
  · exact le_of_eq_of_le (by ring) (mul_le_mul_of_nonpos_left (mul_le_mul (mul_le_mul (p2 s) (q2 s) (exp_pos _).le p1) (r2 s) (exp_pos _).le (mul_nonneg p1 q1)) s.le)
  --> s : ¬vw w c < 0  ⊢ (long)
  · exact le_of_eq_of_le (by ring) (mul_le_mul_of_nonneg_left (mul_le_mul (mul_le_mul (p3 s) (q3 s) q1 (exp_pos _).le) (r3 s) r1 (by positivity)) (not_lt.1 s))
theorem vrec_ok {w x y z} (n) : ∀ {X Y Z d}, 0 < d → vrec n w X Y Z d = 0 → x ∈ Set.Icc X (X + 8 * d) →
    y ∈ Set.Icc Y (Y + 8 * d) → z ∈ Set.Icc Z (Z + 8 * d) → 0 ≤ vF w x y z := by
  induction n with
  --> ⊢ ∀ {X Y Z d : ℝ}, 0 < d → vrec 0 w X Y Z d = 0 → …
  | zero => intro X Y Z d _ h; rw [vrec] at h; /-> X Y Z d : ℝ;  a✝ : 0 < d;  h : (if 0 = 0 then 1 else if vblk w X Y Z d = 0 then 0 else ∑ i ∈ range 2, ∑ j ∈ range 2, ∑ k ∈ range 2, vrec (0 - 1) w (X + ↑i * (8 * (d / 2))) (Y + ↑j * (8 * (d / 2))) (Z + ↑k * (8 * (d / 2))) (d / 2)) = 0 -/ simp at h
  | succ n ih =>
    --> ih : ∀ {X Y Z d : ℝ}, 0 < d → vrec n w X Y Z d = 0 → x ∈ Set.Icc X (X + 8 * d) → y ∈ Set.Icc Y (Y + 8 * d) → z ∈ Set.Icc Z (Z + 8 * d) → 0 ≤ vF w x y z
    --> ⊢ ∀ {X Y Z d : ℝ}, 0 < d → vrec (n + 1) w X Y Z d = 0 → …
    intro X Y Z d hd h hx hy hz
    --> X Y Z d : ℝ;  hd : 0 < d;  h : vrec (n + 1) w X Y Z d = 0;  hx : x ∈ Set.Icc X (X + 8 * d)
    --> hy : y ∈ Set.Icc Y (Y + 8 * d);  hz : z ∈ Set.Icc Z (Z + 8 * d)
    by_cases b : vblk w X Y Z d = 0
    --> b : vblk w X Y Z d = 0
    · exact vblk_ok hd b hx hy hz
    --> b : ¬vblk w X Y Z d = 0
    rw [vrec, if_neg (by omega), if_neg b] at h
    --> h : ∑ i ∈ range 2, ∑ j ∈ range 2, ∑ k ∈ range 2, vrec (n + 1 - 1) w (X + ↑i * (8 * (d / 2))) (Y + ↑j * (8 * (d / 2))) (Z + ↑k * (8 * (d / 2))) (d / 2) = 0
    simp only [sum_eq_zero_iff, mem_range, Nat.add_sub_cancel] at h
    --> h : ∀ i < 2, ∀ i_1 < 2, ∀ i_2 < 2, vrec n w (X + ↑i * (8 * (d / 2))) (Y + ↑i_1 * (8 * (d / 2))) (Z + ↑i_2 * (8 * (d / 2))) (d / 2) = 0
    have S {X x} (h : x ∈ Set.Icc X (X + 8 * d)) := split_iv 1 (X := X) (d := 8 * (d / 2)) (x := x) ⟨h.1, by push_cast; linarith [h.2]⟩
    --> S : ∀ {X x : ℝ}, x ∈ Set.Icc X (X + 8 * d) → ∃ i < 1 + 1, x ∈ Set.Icc (X + ↑i * (8 * (d / 2))) (X + ↑i * (8 * (d / 2)) + 8 * (d / 2))
    obtain ⟨i, hi, a⟩ := S hx
    --> i : ℕ;  hi : i < 1 + 1
    --> a : x ∈ Set.Icc (X + ↑i * (8 * (d / 2))) (X + ↑i * (8 * (d / 2)) + 8 * (d / 2))
    obtain ⟨j, hj, b⟩ := S hy
    --> j : ℕ;  hj : j < 1 + 1
    --> b : y ∈ Set.Icc (Y + ↑j * (8 * (d / 2))) (Y + ↑j * (8 * (d / 2)) + 8 * (d / 2))
    obtain ⟨k, hk, c⟩ := S hz
    --> k : ℕ;  hk : k < 1 + 1
    --> c : z ∈ Set.Icc (Z + ↑k * (8 * (d / 2))) (Z + ↑k * (8 * (d / 2)) + 8 * (d / 2))
    exact ih (half_pos hd) (h i hi j hj k hk) a b c
theorem vF_nn (F : Cover.Facts) {w} (h : w < 2) (x y z) : 0 ≤ vF w x y z := by
  by_cases b : |x| ≤ 32 * vd ∧ |y| ≤ 32 * vd ∧ |z| ≤ 32 * vd
  --> b : |x| ≤ 32 * vd ∧ |y| ≤ 32 * vd ∧ |z| ≤ 32 * vd
  · have S {x : ℝ} (h : |x| ≤ 32 * vd) := split_iv 7 (X := -32 * vd) (d := 8 * vd) (x := x) ⟨by linarith [neg_le_abs x], by push_cast; /-> b : |x✝| ≤ 32 * vd ∧ |y| ≤ 32 * vd ∧ |z| ≤ 32 * vd;  h : |x| ≤ 32 * vd  ⊢ x ≤ -32 * vd + (7 + 1) * (8 * vd) -/ linarith [le_abs_self x]⟩
    --> S : ∀ {x : ℝ}, |x| ≤ 32 * vd → ∃ i < 7 + 1, x ∈ Set.Icc (-32 * vd + ↑i * (8 * vd)) (-32 * vd + ↑i * (8 * vd) + 8 * vd)
    obtain ⟨i, hi, p⟩ := S b.1
    --> i : ℕ;  hi : i < 7 + 1
    --> p : x ∈ Set.Icc (-32 * vd + ↑i * (8 * vd)) (-32 * vd + ↑i * (8 * vd) + 8 * vd)
    obtain ⟨j, hj, q⟩ := S b.2.1
    --> j : ℕ;  hj : j < 7 + 1
    --> q : y ∈ Set.Icc (-32 * vd + ↑j * (8 * vd)) (-32 * vd + ↑j * (8 * vd) + 8 * vd)
    obtain ⟨k, hk, r⟩ := S b.2.2
    --> k : ℕ;  hk : k < 7 + 1
    --> r : z ∈ Set.Icc (-32 * vd + ↑k * (8 * vd)) (-32 * vd + ↑k * (8 * vd) + 8 * vd)
    have := F.1.2 w h i hi j hj k hk
    --> this : vtop w i j k = 0
    rw [vtop] at this
    --> this : vrec vdep w (-32 * vd + ↑i * (8 * vd)) (-32 * vd + ↑j * (8 * vd)) (-32 * vd + ↑k * (8 * vd)) vd = 0
    exact vrec_ok _ F.1.1 this p q r
  --> b : ¬(|x| ≤ 32 * vd ∧ |y| ≤ 32 * vd ∧ |z| ≤ 32 * vd)
  refine (F.2.2.1.1 w h).le.trans (add_le_add le_rfl (sum_le_sum fun c hc => vf_le w ?_))
  --> c : ℕ;  hc : c ∈ range (vn w)  ⊢ vr c ^ 2 ≤ ds x y z (vx c) (vy c) (vz c)
  have r := F.2.1 c ((mem_range.1 hc).trans_le (by unfold vn; /-> ⊢ (if w = 0 then cN + 4 * 64 else cN) ≤ if 0 = 0 then cN + 4 * 64 else cN -/ split_ifs <;> omega))
  --> r : |vr c| + max |vx c| (max |vy c| |vz c|) ≤ 32 * vd
  simp only [← max_add_add_left, max_le_iff] at r
  --> r : |vr c| + |vx c| ≤ 32 * vd ∧ |vr c| + |vy c| ≤ 32 * vd ∧ |vr c| + |vz c| ≤ 32 * vd
  have k {x P : ℝ} (h : |vr c| + |P| ≤ 32 * vd) (g : ¬|x| ≤ 32 * vd) : vr c ^ 2 ≤ (x - P) ^ 2 :=
    sq_le_sq.2 (by linarith [abs_sub_abs_le_abs_sub x P])
  have := sq_nonneg (x - vx c); have := sq_nonneg (y - vy c); have := sq_nonneg (z - vz c)
  --> this✝¹ : 0 ≤ (x - vx c) ^ 2;  this✝ : 0 ≤ (y - vy c) ^ 2;  this : 0 ≤ (z - vz c) ^ 2
  simp only [not_and_or] at b
  --> b : ¬|x| ≤ 32 * vd ∨ ¬|y| ≤ 32 * vd ∨ ¬|z| ≤ 32 * vd
  unfold ds; rcases b with b | b | b
  --> b : ¬|x| ≤ 32 * vd  ⊢ vr c ^ 2 ≤ (x - vx c) ^ 2 + (y - vy c) ^ 2 + (z - vz c) ^ 2
  exacts [by linarith [k r.1 b], by linarith [k r.2.1 b], by linarith [k r.2.2 b]]
def cg (c : ℕ) : Space → ℝ := gs (ca c) (pt (cx c) (cy c) (cz c))
@[fun_prop] theorem cg_trial (c) : Trial (cg c) := trial_gs (exp_pos _) _
def YA (A : ℕ) (x : Space) : ℝ := KG (2 * (A + 1) + 2) (x - nuc A)
@[fun_prop] theorem YA_slow (A) : Slow (YA A) := slow_KG' _ _
theorem cover (F : Cover.Facts) (x : Space) : (1 + oeps) * ∑ A ∈ range 4, YA A x ≤ v0 0 + ∑ c ∈ range cN, exp (clw c) * cg c x ∧
    ∑ c ∈ range cN, exp (clw c) / ca c * cg c x ≤ v0 1 := by
  obtain ⟨x, y, z, rfl⟩ : ∃ a b c, x = pt a b c := ⟨x 0, x 1, x 2, by ext k; /-> k : Fin 3  ⊢ x.ofLp k = (pt (x.ofLp 0) (x.ofLp 1) (x.ofLp 2)).ofLp k -/ fin_cases k <;> rfl⟩
  --> ⊢ (1 + oeps) * ∑ A ∈ range 4, YA A (pt x y z) ≤ v0 0 + ∑ c ∈ range cN, rexp (clw c) * cg c (pt x y z) ∧ ∑ c ∈ range cN, rexp (clw c) / ca c * cg c (pt x y z) ≤ v0 1
  have e (w c) (h : c ∈ range cN) : vT w c x y z = (if w = 0 then exp (clw c) else -(exp (clw c) / ca c)) * cg c (pt x y z) := by
    simp only [vT, vw, va, vx, vy, vz, if_pos (mem_range.1 h), cg, gs, pt_ds]
  constructor
  --> ⊢ (1 + oeps) * ∑ A ∈ range 4, YA A (pt x y z) ≤ v0 0 + ∑ c ∈ range cN, rexp (clw c) * cg c (pt x y z)
  · have h := vF_nn F (w := 0) (by omega) x y z
    --> h : 0 ≤ vF 0 x y z
    rw [vF, vn, if_pos rfl, sum_range_add, sum_congr rfl (e 0)] at h
    --> h : 0 ≤ v0 0 + (∑ x_1 ∈ range cN, (if 0 = 0 then rexp (clw x_1) else -(rexp (clw x_1) / ca x_1)) * cg x_1 (pt x y z) + ∑ x_1 ∈ range (4 * 64), vT 0 (cN + x_1) x y z)
    simp only [vT, vw, va, vx, vy, vz, Nat.not_lt.2 (Nat.le_add_right _ _), if_false, if_true, Nat.add_sub_cancel_left] at h
    --> h : 0 ≤ v0 0 + (∑ x_1 ∈ range cN, rexp (clw x_1) * cg x_1 (pt x y z) + ∑ x_1 ∈ range (4 * 64), -(1 + oeps) * vk (x_1 / 64) (x_1 % 64) * rexp (-kt (2 * (x_1 / 64 + 1) + 2) (x_1 % 64) * ds x y z (nx (x_1 / 64)) (ny (x_1 / 64)) (nz (x_1 / 64))))
    rw [sum_range_div_mod 4 64 fun A j => -(1 + oeps) * vk A j * exp (-kt (2 * (A + 1) + 2) j * ds x y z (nx A) (ny A) (nz A))] at h
    --> h : 0 ≤ v0 0 + (… + ∑ i ∈ range 4, ∑ j ∈ range 64, -(1 + oeps) * vk i j * rexp (-kt (2 * (i + 1) + 2) j * ds x y z (nx i) (ny i) (nz i)))
    simp only [mul_assoc (-(1 + oeps)), ← mul_sum] at h
    --> h : 0 ≤ v0 0 + (… + -(1 + oeps) * ∑ i ∈ range 4, ∑ i_1 ∈ range 64, vk i i_1 * rexp (-kt (2 * (i + 1) + 2) i_1 * ds x y z (nx i) (ny i) (nz i)))
    rw [sum_congr (s₁ := range 4) rfl (g := fun A => YA A (pt x y z))] at h
    --> h : 0 ≤ v0 0 + (… + -(1 + oeps) * ∑ A ∈ range 4, YA A (pt x y z))
    · linarith
    --> ⊢ ∀ x_1 ∈ range 4, ∑ i ∈ range 64, vk x_1 i * rexp (-kt (2 * (x_1 + 1) + 2) i * ds x y z (nx x_1) (ny x_1) (nz x_1)) = YA x_1 (pt x y z)
    intro A hA
    --> A : ℕ;  hA : A ∈ range 4
    --> ⊢ ∑ i ∈ range 64, vk A i * rexp (-kt (2 * (A + 1) + 2) i * ds x y z (nx A) (ny A) (nz A)) = YA A (pt x y z)
    have := F.2.2.1.2 A (mem_range.1 hA)
    --> this : kn (2 * (A + 1) + 2) ≤ 64
    simp only [vk, ite_mul, zero_mul, ← sum_filter, YA, KG, kg, nuc, pt_ds]
    --> ⊢ ∑ a ∈ range 64 with a < kn (2 * (A + 1) + 2), kc (2 * (A + 1) + 2) a * rexp (-kt (2 * (A + 1) + 2) a * ds x y z (nx A) (ny A) (nz A)) = ∑ x_1 ∈ range (kn (2 * (A + 1) + 2)), kc (2 * (A + 1) + 2) x_1 * rexp (-kt (2 * (A + 1) + 2) x_1 * ds x y z (nx A) (ny A) (nz A))
    exact sum_congr (by ext j; simp only [mem_filter, mem_range]; omega) fun _ _ => rfl
  --> ⊢ ∑ c ∈ range cN, rexp (clw c) / ca c * cg c (pt x y z) ≤ v0 1
  · have h := vF_nn F (w := 1) (by omega) x y z
    --> h : 0 ≤ vF 1 x y z
    rw [vF, vn, if_neg one_ne_zero, sum_congr rfl (e 1)] at h
    --> h : 0 ≤ v0 1 + ∑ x_1 ∈ range cN, (if 1 = 0 then rexp (clw x_1) else -(rexp (clw x_1) / ca x_1)) * cg x_1 (pt x y z)
    simpa using h
theorem cells (F : Cover.Facts) {f} (hf : Trial f) : (1 + oeps) * ∑ A ∈ range 4, ipv (YA A) f f ≤
    v0 0 * ip f f + v0 1 * kn2 f f + ∑ c ∈ range cN, exp (clw c) * p3 (ca c / π) * ip (cg c) f ^ 2 := by
  have P (a A) (h : 0 < a) : ipv (gs a A) f f ≤ (∫ x, gs a A x * gradSq f x) / (2 * a) + p3 (a / π) * ip (gs a A) f ^ 2 := by
    have g := gaussian_poincare h A 1 hf
    --> g : (2 * a * ↑1 * ∫ (x : Space), rexp (-a * ‖x - A‖ ^ 2) * f x ^ 2) - ∑ m ∈ shellsBelow 1, 2 * a * (↑1 - ↑(m 0) - ↑(m 1) - ↑(m 2)) * (∫ (x : Space), oscillatorState (fun x => a) A m x * rexp (-(a / 2) * ‖x - A‖ ^ 2) * f x) ^ 2 ≤ ∫ (x : Space), rexp (-a * ‖x - A‖ ^ 2) * gradSq f x
    have o (x) : oscillatorState (fun _ => a) A ![0, 0, 0] x * exp (-(a / 2) * ‖x - A‖ ^ 2) * f x = √(√(a / π)) ^ 3 * (gs a A x * f x) := by
      have : gs a A x = exp (-(a / 2) * (x 0 - A 0) ^ 2) * exp (-(a / 2) * (x 1 - A 1) ^ 2) * exp (-(a / 2) * (x 2 - A 2) ^ 2) * exp (-(a / 2) * ‖x - A‖ ^ 2) := by
        simp only [gs, ← exp_add, EuclideanSpace.real_norm_sq_eq, Fin.sum_univ_three, PiLp.sub_apply]; congr 1; /-> ⊢ -a * ((x.ofLp 0 - A.ofLp 0) ^ 2 + (x.ofLp 1 - A.ofLp 1) ^ 2 + (x.ofLp 2 - A.ofLp 2) ^ 2) = -(a / 2) * (x.ofLp 0 - A.ofLp 0) ^ 2 + -(a / 2) * (x.ofLp 1 - A.ofLp 1) ^ 2 + -(a / 2) * (x.ofLp 2 - A.ofLp 2) ^ 2 + -(a / 2) * ((x.ofLp 0 - A.ofLp 0) ^ 2 + (x.ofLp 1 - A.ofLp 1) ^ 2 + (x.ofLp 2 - A.ofLp 2) ^ 2) -/ ring
      rw [this]; simp [oscillatorState, oscillatorMode, Fin.prod_univ_three, -sqrt_div, -sqrt_div']; /-> ⊢ √√(a / π) * rexp (-(a / 2 * (x.ofLp 0 - A.ofLp 0) ^ 2)) * (√√(a / π) * rexp (-(a / 2 * (x.ofLp 1 - A.ofLp 1) ^ 2))) * (√√(a / π) * rexp (-(a / 2 * (x.ofLp 2 - A.ofLp 2) ^ 2))) * rexp (-(a / 2 * ‖x - A‖ ^ 2)) * f x = √√(a / π) ^ 3 * (rexp (-(a / 2 * (x.ofLp 0 - A.ofLp 0) ^ 2)) * rexp (-(a / 2 * (x.ofLp 1 - A.ofLp 1) ^ 2)) * rexp (-(a / 2 * (x.ofLp 2 - A.ofLp 2) ^ 2)) * rexp (-(a / 2 * ‖x - A‖ ^ 2)) * f x) -/ ring
    --> o : ∀ (x : Space), oscillatorState (fun x => a) A ![0, 0, 0] x * rexp (-(a / 2) * ‖x - A‖ ^ 2) * f x = √√(a / π) ^ 3 * (gs a A x * f x)
    simp only [sum_shellsBelow, sum_range_one, Nat.sub_zero, o, integral_const_mul, mul_pow] at g
    --> g : … - 2 * a * (↑1 - ↑(![0, 0, 0] 0) - ↑(![0, 0, 0] 1) - ↑(![0, 0, 0] 2)) * ((√√(a / π) ^ 3) ^ 2 * (∫ (a_1 : Space), gs a A a_1 * f a_1) ^ 2) ≤ …
    rw [pow_right_comm, sq_sqrt (sqrt_nonneg _), ← p3_eq (by positivity)] at g
    --> g : … - … * (p3 (a / π) * …) ≤ …
    rw [← sub_le_iff_le_add, le_div_iff₀ (by positivity)]
    --> ⊢ (ipv (gs a A) f f - p3 (a / π) * ip (gs a A) f ^ 2) * (2 * a) ≤ ∫ (x : Space), gs a A x * gradSq f x
    refine le_of_eq_of_le ?_ g
    --> ⊢ … = (2 * a * ↑1 * ∫ (x : Space), rexp (-a * ‖x - A‖ ^ 2) * f x ^ 2) - 2 * a * (↑1 - ↑(![0, 0, 0] 0) - ↑(![0, 0, 0] 1) - ↑(![0, 0, 0] 2)) * (p3 (a / π) * (∫ (a_1 : Space), gs a A a_1 * f a_1) ^ 2)
    simp [ipv, ip, gs, ← sq]; /-> ⊢ ((∫ (x : Space), rexp (-(a * ‖x - A‖ ^ 2)) * f x ^ 2) - p3 (a / π) * (∫ (x : Space), rexp (-(a * ‖x - A‖ ^ 2)) * f x) ^ 2) * (2 * a) = (2 * a * ∫ (x : Space), rexp (-(a * ‖x - A‖ ^ 2)) * f x ^ 2) - 2 * a * (p3 (a / π) * (∫ (x : Space), rexp (-(a * ‖x - A‖ ^ 2)) * f x) ^ 2) -/ ring
  have a : ∫ x, (1 + oeps) * ∑ A ∈ range 4, YA A x * (f x * f x) ≤ ∫ x, (v0 0 * (f x * f x) + ∑ c ∈ range cN, exp (clw c) * (cg c x * (f x * f x))) :=
    integral_mono (by fun_prop) (by fun_prop) fun x => by
      --> x : Space
      --> ⊢ (1 + oeps) * ∑ A ∈ range 4, YA A x * (f x * f x) ≤ v0 0 * (f x * f x) + ∑ c ∈ range cN, rexp (clw c) * (cg c x * (f x * f x))
      simpa only [add_mul (v0 0), mul_assoc, sum_mul] using mul_le_mul_of_nonneg_right (cover F x).1 (mul_self_nonneg (f x))
  have b : ∫ x, ∑ c ∈ range cN, exp (clw c) / ca c * (cg c x * gradSq f x) ≤ ∫ x, v0 1 * gradSq f x :=
    integral_mono (by fun_prop) (by fun_prop) fun x => by
      --> x : Space  ⊢ ∑ c ∈ range cN, rexp (clw c) / ca c * (cg c x * gradSq f x) ≤ v0 1 * gradSq f x
      simpa only [mul_assoc, sum_mul] using mul_le_mul_of_nonneg_right (cover F x).2 (by unfold gradSq; positivity : 0 ≤ gradSq f x)
  have k : ∫ x, gradSq f x = 2 * kn2 f f := by
    simp only [gradSq, sq, kn2]; rw [integral_finsetSum _ fun _ _ => by fun_prop, ← sum_div]; /-> ⊢ ∑ i, ∫ (a : Space), pd (unit i) f a * pd (unit i) f a = 2 * ((∑ i, ∫ (x : Space), pd (unit i) f x * pd (unit i) f x) / 2) -/ ring
  rw [integral_add (by fun_prop) (by fun_prop), integral_const_mul, integral_finsetSum _ fun _ _ => by fun_prop, integral_finsetSum _ fun _ _ => by fun_prop] at a
  --> a : (1 + oeps) * ∑ i ∈ range 4, ∫ (a : Space), YA i a * (f a * f a) ≤ (∫ (a : Space), v0 0 * (f a * f a)) + ∑ i ∈ range cN, ∫ (a : Space), rexp (clw i) * (cg i a * (f a * f a))
  rw [integral_finsetSum _ fun _ _ => by fun_prop] at b
  --> b : ∑ i ∈ range cN, ∫ (a : Space), rexp (clw i) / ca i * (cg i a * gradSq f a) ≤ ∫ (x : Space), v0 1 * gradSq f x
  simp only [integral_const_mul, k] at a b
  --> a : … ≤ (v0 0 * ∫ (a : Space), f a * f a) + ∑ x ∈ range cN, rexp (clw x) * ∫ (a : Space), cg x a * (f a * f a)
  --> b : ∑ x ∈ range cN, rexp (clw x) / ca x * ∫ (a : Space), cg x a * gradSq f a ≤ v0 1 * (2 * kn2 f f)
  have c : ∑ c ∈ range cN, exp (clw c) * ipv (cg c) f f ≤ (∑ c ∈ range cN, exp (clw c) / ca c * ∫ x, cg c x * gradSq f x) / 2 +
      ∑ c ∈ range cN, exp (clw c) * p3 (ca c / π) * ip (cg c) f ^ 2 := by
    rw [sum_div, ← sum_add_distrib]
    --> ⊢ … ≤ ∑ x ∈ range cN, ((rexp (clw x) / ca x * ∫ (x_1 : Space), cg x x_1 * gradSq f x_1) / 2 + rexp (clw x) * p3 (ca x / π) * ip (cg x) f ^ 2)
    exact sum_le_sum fun c _ => (mul_le_mul_of_nonneg_left (P (ca c) _ (exp_pos _)) (exp_pos _).le).trans_eq (by unfold cg; /-> c : ℕ;  x✝ : c ∈ range cN  ⊢ rexp (clw c) * ((∫ (x : Space), gs (ca c) (pt (cx c) (cy c) (cz c)) x * gradSq f x) / (2 * ca c) + p3 (ca c / π) * ip (gs (ca c) (pt (cx c) (cy c) (cz c))) f ^ 2) = (rexp (clw c) / ca c * ∫ (x : Space), gs (ca c) (pt (cx c) (cy c) (cz c)) x * gradSq f x) / 2 + rexp (clw c) * p3 (ca c / π) * ip (gs (ca c) (pt (cx c) (cy c) (cz c))) f ^ 2 -/ ring)
  simp only [ipv, ip] at c ⊢; /-> c : ∑ c ∈ range cN, rexp (clw c) * ∫ (x : Space), cg c x * (f x * f x) ≤ … + ∑ c ∈ range cN, rexp (clw c) * p3 (ca c / π) * (∫ (x : Space), cg c x * f x) ^ 2  ⊢ (1 + oeps) * ∑ A ∈ range 4, ∫ (x : Space), YA A x * (f x * f x) ≤ (v0 0 * ∫ (x : Space), f x * f x) + v0 1 * kn2 f f + ∑ c ∈ range cN, rexp (clw c) * p3 (ca c / π) * (∫ (x : Space), cg c x * f x) ^ 2 -/ linarith
end W
end
end

-- Module One
def One.Facts : Prop :=
  (((0 : ℝ) < (Numerics.«oe0»)) ∧ (((0 : ℝ) < (Numerics.«oe2»)) ∧ (((0 : ℝ) < (Numerics.«oe3»)) ∧ (((0 : ℝ) < (Numerics.«oeps»)) ∧ (((0 : ℝ) < (Numerics.«olam»)) ∧ (((Numerics.«l_K») ≤ (Numerics.«oM»)) ∧ ((Numerics.«l_n») ≤ (Numerics.«oZ»)))))))) ∧
  (∀ «k» : ℕ, «k» < (14 : … (the rest restates the numerics in Lean)
section
noncomputable section
namespace W
open QM Finset Numerics Real
def oχ (i : ℕ) := gs (oa i) (pt (ox i) (oy i) (oz i))
theorem oa_pos (i) : 0 < oa i := by unfold oa; /-> ⊢ 0 < if i < l_K then l_a i else rexp (od i 0) -/ split_ifs <;> exact exp_pos _
theorem oχ_trial (i) : Trial (oχ i) := trial_gs (oa_pos i) _
def row (F : ℕ → ℕ → ℝ) (k : ℕ) := lc oM (F k) oχ
def fn (F : ℕ → ℕ → ℝ) (z : ℕ → ℝ) := lc oZ z (row F)
theorem row_pl (F k) : PL (row F k) := pl_lc fun i => pl_gs (oa_pos i) _
theorem row_trial (F k) : Trial (row F k) := (row_pl F k).1
theorem fn_pl (F z) : PL (fn F z) := pl_lc (row_pl F)
@[fun_prop] theorem fn_trial (F z) : Trial (fn F z) := (fn_pl F z).1
theorem oS_eq (i j) : ip (oχ i) (oχ j) = oS i j := by
  simp only [ip, oχ, int_gs2 (add_pos (oa_pos i) (oa_pos j)), pt_ds]; /-> ⊢ gov (oa i) (oa j) (ds (ox i) (oy i) (oz i) (ox j) (oy j) (oz j)) = oS i j -/ rfl
theorem oQ_eq (G : Four.Facts) (k) (hk : k < 6 := by omega) (h4 : k ≠ 4 := by omega) : ∀ i j, QF (12 + k) (oχ i) (oχ j) = oQ k i j :=
  have m : Mult (12 + k) := G.1 k hk
  of_sym (g := oQ0 k) (fun _ _ => m.bil.comm _ _) fun i j l => by rw [oQ0, if_pos ⟨l, h4⟩, oχ, oχ, m.gs (oa_pos i) (oa_pos j), pt_ds, orr]
def YS (f g : Space → ℝ) := ∑ A ∈ range 4, ipv (YA A) f g
theorem bil_YS : Bil YS := .sum 4 fun A _ => bil_ipv (YA_slow A).weight
theorem oY_eq : ∀ i j, YS (oχ i) (oχ j) = oY0 (max i j) (min i j) :=
  of_sym (fun _ _ => bil_YS.comm _ _) fun i j l => by rw [oY0, if_pos l]; /-> ⊢ YS (oχ i) (oχ j) = ∑ A ∈ range 4, okm (2 * (A + 1) + 2) A i j -/ exact sum_congr rfl fun A _ => kmat_eq _ A (oa_pos i) (oa_pos j) ..
def VA (A : ℕ) (x : Space) := KG (2 * (A + 1) + 3) (x - nuc A)
@[fun_prop] theorem VA_slow (A) : Slow (VA A) := slow_KG' _ _
theorem oV_eq (A) : ∀ i j, ipv (VA A) (oχ i) (oχ j) = oV0 A (max i j) (min i j) :=
  of_sym (fun _ _ => ipv_comm ..) fun i j l => by rw [oV0, if_pos l]; /-> ⊢ ipv (VA A) (oχ i) (oχ j) = okm (2 * (A + 1) + 3) A i j -/ exact kmat_eq _ A (oa_pos i) (oa_pos j) ..
theorem row_eq {B} (b : Bil B) {M : ℕ → ℕ → ℝ} (h : ∀ i j, B (oχ i) (oχ j) = M i j) (F G k l) :
    B (row F k) (row G l) = ∑ i ∈ range oM, F k i * ∑ j ∈ range oM, G l j * M i j := by simp only [row, b.both oχ_trial oχ_trial, h]
theorem Bil.quad {B} (b : Bil B) {f g : ℕ → Space → ℝ} (hf : ∀ i, Trial (f i)) (hg : ∀ i, Trial (g i)) {M : ℕ → ℕ → ℝ}
    (h : ∀ i j, B (f i) (g j) = M i j) (n z) : quad n M z = B (lc n z f) (lc n z g) := by
  simp only [b.both hf hg, h, QM.quad, mul_sum]; sc; sc; /-> x✝² : x✝³ ∈ range n;  x✝ : x✝¹ ∈ range n  ⊢ z x✝³ * M x✝³ x✝¹ * z x✝¹ = z x✝³ * (z x✝¹ * M x✝³ x✝¹) -/ ring
theorem prod_eq {B} (b : Bil B) {M : ℕ → ℕ → ℝ} (h : ∀ i j, B (oχ i) (oχ j) = M i j) (F G : ℕ → ℕ → ℝ) (z) :
    quad oZ (fun k l => ∑ i ∈ range oM, F k i * ∑ j ∈ range oM, G l j * M i j) z = B (fn F z) (fn G z) :=
  b.quad (row_trial F) (row_trial G) (row_eq b h F G) _ _
theorem cut {n m : ℕ} (h : n ≤ m) (f : ℕ → ℝ) : ∑ i ∈ range m, (if i < n then f i else 0) = ∑ i ∈ range n, f i := by
  rw [← sum_filter]; congr 1; ext i; simp only [mem_filter, mem_range]; omega
theorem qcut {a b n : ℕ} (ha : a ≤ n) (hb : b ≤ n) (M : ℕ → ℕ → ℝ) (z) :
    quad n (fun k l => if k < a ∧ l < b then M k l else 0) z = ∑ k ∈ range a, z k * ∑ l ∈ range b, z l * M k l := by
  rw [← cut ha]; refine sum_congr rfl fun k _ => ?_
  --> k : ℕ;  x✝ : k ∈ range n
  --> ⊢ ∑ j ∈ range n, z k * … k j * z j = if k < a then z k * ∑ l ∈ range b, z l * M k l else 0
  by_cases h : k < a
  --> h : k < a
  · rw [if_pos h, ← cut hb, mul_sum]; sc; simp only [h, true_and]; /-> x✝ : x✝¹ ∈ range n  ⊢ (z k * if x✝¹ < b then M k x✝¹ else 0) * z x✝¹ = z k * if x✝¹ < b then z x✝¹ * M k x✝¹ else 0 -/ split_ifs <;> ring
  --> h : ¬k < a
  · simp [h]
theorem qouter (n m) (A B : ℕ → ℕ → ℝ) (z) : quad n (fun k l => ∑ j ∈ range m, A k j * B l j) z =
    ∑ j ∈ range m, (∑ k ∈ range n, z k * A k j) * ∑ l ∈ range n, z l * B l j := by
  simp only [sum_mul_sum]; simp only [quad, mul_sum, sum_mul]; rw [sum_congr rfl fun _ _ => sum_comm, sum_comm]; sc; sc; sc; ring
theorem qsum (n m) (A : ℕ → ℕ → ℕ → ℝ) (z) : quad n (fun k l => ∑ j ∈ range m, A j k l) z = ∑ j ∈ range m, quad n (A j) z := by
  simp only [quad, mul_sum, sum_mul]; rw [sum_congr rfl fun _ _ => sum_comm, sum_comm]
theorem dual3 (K : Ker.Facts) (G : Four.Facts) (F : One.Facts) (k) (h : k < 3) {f g} (hf : Trial f) (hg : PL g) :
    2 * ip g f ≤ QF (2 * (k + 5) + 2) f f + QF (2 * (k + 5) + 3) g g := by
  have m (j) (a : 12 ≤ j) (b : j < 18) : Mult j := by have := G.1 (j - 12) (by omega); /-> this : 0 < kn (12 + (j - 12)) ∧ 0 ≤ kc (12 + (j - 12)) 0 ∧ kt (12 + (j - 12)) 0 = 0 ∧ ∀ j_1 < kn (12 + (j - 12)) - 1, 0 < kt (12 + (j - 12)) (j_1 + 1) -/ rwa [Nat.add_sub_cancel' a] at this
  have z (j) (a : 4 ≤ j) (b : j < 18) : ka j = 0 ∧ kd j = 0 := by have := F.2.1 (j - 4) (by omega); /-> this : ka (4 + (j - 4)) = 0 ∧ kd (4 + (j - 4)) = 0 -/ rwa [Nat.add_sub_cancel' a] at this
  refine duality K ?_ (m _ ?_ ?_) (m _ ?_ ?_) (z _ ?_ ?_) (z _ ?_ ?_) hf hg <;> omega
theorem kn2_nn (f) : 0 ≤ kn2 f f := sum_nonneg fun _ _ => div_nonneg (integral_nonneg fun _ => mul_self_nonneg _) zero_le_two
theorem stage1 (K : Ker.Facts) (G : Four.Facts) (C : Cover.Facts) (F : One.Facts) {f} (hf : Trial f) :
    (1 + oeps) * YS f f ≤ (1 - oe2) * QF 14 f f - oe3 * QF 12 f f + (ocs - oe0) * ip f f + olam * n2 oZ fun k => ip (row oFp k) f := by
  have m : Mult 17 := G.1 5 (by omega)
  have lam := F.1.2.2.2.2.1
  --> lam : 0 < olam
  obtain ⟨x, hx⟩ : ∃ x : ℕ → ℝ, x = fun c => exp (clw c) * p3 (ca c / π) * ip (cg c) f := ⟨_, rfl⟩
  obtain ⟨y, hy⟩ : ∃ y : ℕ → ℝ, ∀ k, ∑ c ∈ range cN, x c * cX c k = y k := ⟨_, fun _ => rfl⟩
  have P1 : PL (lc cN x cg) := pl_lc fun c => pl_gs (exp_pos _) _
  obtain ⟨ρ, P, e⟩ : ∃ ρ, PL ρ ∧ ∀ v, ρ v = 1 * lc cN x cg v + -1 * fn oFp y v :=
    ⟨lc 2 (fun i => if i = 0 then 1 else -1) fun i => if i = 0 then lc cN x cg else fn oFp y,
      pl_lc fun i => by split_ifs; exacts [P1, fn_pl _ _], fun v => by rw [lc]; /-> v : Space  ⊢ ∑ i ∈ range 2, (if i = 0 then 1 else -1) * (if i = 0 then lc cN x cg else fn oFp y) v = 1 * lc cN x cg v + -1 * fn oFp y v -/ simp [sum_range_succ]⟩
  have D : 2 * ip ρ f ≤ QF 16 f f + QF 17 ρ ρ := dual3 K G F 2 (by omega) hf P
  rw [bil_ip.lin _ _ P1.1 (fn_trial _ _) hf e, m.bil.sq _ _ P1.1 (fn_trial _ _) e] at D
  --> D : 2 * (1 * ip (lc cN x cg) f + -1 * ip (fn oFp y) f) ≤ QF 16 f f + (1 ^ 2 * QF 17 (lc cN x cg) (lc cN x cg) + 2 * 1 * -1 * QF 17 (lc cN x cg) (fn oFp y) + (-1) ^ 2 * QF 17 (fn oFp y) (fn oFp y))
  have p : 0 ≤ quad cN _ x := F.2.2.2.2.1 x
  --> p : 0 ≤ quad cN (fun c e => (if c = e then 1 / (rexp (clw c) * p3 (ca c / π)) else 0) - cG (max c e) (min c e) + ∑ k ∈ range oZ, cX c k * cZ e k) x
  rw [qadd, qsub, qouter, m.bil.quad cg_trial cg_trial (M := fun c e => cG (max c e) (min c e))
    (of_sym (fun _ _ => m.bil.comm _ _) fun i j l => by rw [cG, if_pos l, cg, cg, m.gs (a := ca i) (b := ca j) (exp_pos _) (exp_pos _), pt_ds])] at p
  --> p : 0 ≤ quad cN (fun c e => if c = e then 1 / (rexp (clw c) * p3 (ca c / π)) else 0) x - QF 17 (lc cN x cg) (lc cN x cg) + ∑ j ∈ range oZ, (∑ k ∈ range cN, x k * cX k j) * ∑ l ∈ range cN, x l * cZ l j
  simp only [hy] at p
  --> p : 0 ≤ … + ∑ x_1 ∈ range oZ, y x_1 * ∑ l ∈ range cN, x l * cZ l x_1
  have e1 : quad cN (fun c e => if c = e then 1 / (exp (clw c) * p3 (ca c / π)) else 0) x = ip (lc cN x cg) f := by
    rw [ip_lc cg_trial hf]; refine sum_congr rfl fun c h => ?_
    --> c : ℕ;  h : c ∈ range cN  ⊢ ∑ j ∈ range cN, x c * … c j * x j = x c * ip (cg c) f
    have : 0 < p3 (ca c / π) := p3_pos (div_pos (exp_pos _) pi_pos)
    simp only [mul_ite, ite_mul, mul_zero, zero_mul, sum_ite_eq, h, if_true, hx]; /-> ⊢ rexp (clw c) * p3 (ca c / π) * ip (cg c) f * (1 / (rexp (clw c) * p3 (ca c / π))) * (rexp (clw c) * p3 (ca c / π) * ip (cg c) f) = rexp (clw c) * p3 (ca c / π) * ip (cg c) f * ip (cg c) f -/ field_simp
  have e2 : ∑ c ∈ range cN, exp (clw c) * p3 (ca c / π) * ip (cg c) f ^ 2 = ip (lc cN x cg) f := by rw [ip_lc cg_trial hf, hx]; sc; /-> x✝¹ : ℕ;  x✝ : x✝¹ ∈ range cN  ⊢ rexp (clw x✝¹) * p3 (ca x✝¹ / π) * ip (cg x✝¹) f ^ 2 = (fun c => rexp (clw c) * p3 (ca c / π) * ip (cg c) f) x✝¹ * ip (cg x✝¹) f -/ ring
  have e3 (k) : ∑ c ∈ range cN, x c * cZ c k = 2 * QF 17 (row oFp k) (lc cN x cg) - QF 17 (row oFp k) (fn oFp y) - y k / olam := by
    have a (c) : QF 17 (row oFp k) (cg c) = ∑ i ∈ range oM, oFp k i * cO c i := by
      rw [row, m.bil.left oχ_trial (cg_trial c)]; sc; /-> x✝ : x✝¹ ∈ range oM  ⊢ oFp k x✝¹ * QF 17 (oχ x✝¹) (cg c) = oFp k x✝¹ * cO c x✝¹ -/ rw [oχ, cg, m.gs (b := ca c) (oa_pos _) (exp_pos _), pt_ds, cO]
    have b (l) : QF 17 (row oFp k) (row oFp l) = oPJpp k l := row_eq m.bil (oQ_eq G 5) _ _ k l
    rw [m.bil.right cg_trial (row_trial _ _), fn, m.bil.right (row_trial _) (row_trial _ _)]
    --> ⊢ ∑ c ∈ range cN, x c * cZ c k = 2 * ∑ i ∈ range cN, x i * QF 17 (row oFp k) (cg i) - ∑ i ∈ range oZ, y i * QF 17 (row oFp k) (row oFp i) - y k / olam
    simp only [a, b, ← hy]; rw [mv, mul_sum, sum_div, ← sum_sub_distrib, ← sum_sub_distrib]; sc
    --> x✝ : x✝¹ ∈ range cN
    --> ⊢ x x✝¹ * cZ x✝¹ k = 2 * (x x✝¹ * ∑ i ∈ range oM, oFp k i * cO x✝¹ i) - x x✝¹ * ∑ e ∈ range oZ, cX x✝¹ e * oPJpp k e - x x✝¹ * cX x✝¹ k / olam
    simp only [cZ, cX, mul_comm (oPJpp _ _)]; /-> ⊢ x x✝¹ * (2 * ∑ i ∈ range oM, oFp k i * cO x✝¹ i - ∑ x ∈ range oZ, oX x x✝¹ * oPJpp k x - oX k x✝¹ / olam) = … - x x✝¹ * ∑ e ∈ range oZ, oX e x✝¹ * oPJpp k e - x x✝¹ * oX k x✝¹ / olam -/ ring
  have e4 : ∑ k ∈ range oZ, y k * ∑ c ∈ range cN, x c * cZ c k ≤ 2 * QF 17 (fn oFp y) (lc cN x cg) - QF 17 (fn oFp y) (fn oFp y) - 2 * ip (fn oFp y) f +
      olam * n2 oZ fun k => ip (row oFp k) f := by
    have L {B} (b : Bil B) {u} (h : Trial u) : B (fn oFp y) u = _ := b.left (row_trial oFp) h
    --> L : ∀ {B : (Space → ℝ) → (Space → ℝ) → ℝ}, Bil B → ∀ {u : Space → ℝ}, Trial u → B (fn oFp y) u = ∑ i ∈ range oZ, y i * B (row oFp i) u
    simp only [e3]; rw [L m.bil P1.1, L m.bil (fn_trial _ _), L bil_ip hf, n2]; simp only [mul_sum, ← sum_sub_distrib, ← sum_add_distrib]
    --> ⊢ ∑ x_1 ∈ range oZ, y x_1 * (2 * QF 17 (row oFp x_1) (lc cN x cg) - QF 17 (row oFp x_1) (fn oFp y) - y x_1 / olam) ≤ ∑ x_1 ∈ range oZ, (2 * (y x_1 * QF 17 (row oFp x_1) (lc cN x cg)) - y x_1 * QF 17 (row oFp x_1) (fn oFp y) - 2 * (y x_1 * ip (row oFp x_1) f) + olam * ip (row oFp x_1) f ^ 2)
    refine sum_le_sum fun k _ => ?_
    --> k : ℕ;  x✝ : k ∈ range oZ
    --> ⊢ y k * (2 * QF 17 (row oFp k) (lc cN x cg) - QF 17 (row oFp k) (fn oFp y) - y k / olam) ≤ 2 * (y k * QF 17 (row oFp k) (lc cN x cg)) - y k * QF 17 (row oFp k) (fn oFp y) - 2 * (y k * ip (row oFp k) f) + olam * ip (row oFp k) f ^ 2
    have := young lam.le (mul_inv_cancel₀ lam.ne').ge (ip (row oFp k) f) (y k)
    --> this : 2 * (y k * ip (row oFp k) f) ≤ olam * (ip (row oFp k) f * ip (row oFp k) f) + olam⁻¹ * (y k * y k)
    rw [div_eq_mul_inv]; /-> ⊢ y k * (… - y k * olam⁻¹) ≤ … -/ linarith
  rw [m.bil.comm (fn oFp y) (lc _ _ _)] at e4
  --> e4 : … ≤ 2 * QF 17 (lc cN x cg) (fn oFp y) - QF 17 (fn oFp y) (fn oFp y) - 2 * ip (fn oFp y) f + …
  obtain ⟨n, r, kb1, kc1, n12, kb2, kc2⟩ := F.2.2.1
  --> n : kn 16 = kn 14
  --> r : ∀ j < kn 14 - 1, kc 16 (j + 1) = (1 - oe2) * kc 14 (j + 1) ∧ kt 16 (j + 1) = kt 14 (j + 1)
  --> kb1 : 2 * |kb 16| ≤ (1 - oe2 - oe3) * (2 * |kb 12|) - v0 1
  --> kc1 : kc 16 0 ≤ (1 - oe2 - oe3) * kc 12 0 + ocs - oe0 - v0 0;  n12 : kn 12 = 1;  kb2 : kb 14 = kb 12
  --> kc2 : kc 14 0 = kc 12 0
  have r16 : RF 16 f f = (1 - oe2) * RF 14 f f := by
    rw [RF, RF, n, mul_sum]; /-> ⊢ ∑ j ∈ range (kn 14 - 1), kc 16 (j + 1) * HF (kt 16 (j + 1)) f f = ∑ i ∈ range (kn 14 - 1), (1 - oe2) * (kc 14 (i + 1) * HF (kt 14 (i + 1)) f f) -/ exact sum_congr rfl fun j h => by rw [(r j (mem_range.1 h)).1, (r j (mem_range.1 h)).2, mul_assoc]
  have r12 : RF 12 f f = 0 := by simp [RF, n12]
  have c := cells C hf
  --> c : (1 + oeps) * ∑ A ∈ range 4, ipv (YA A) f f ≤ v0 0 * ip f f + v0 1 * kn2 f f + ∑ c ∈ range cN, rexp (clw c) * p3 (ca c / π) * ip (cg c) f ^ 2
  have q : QF 16 f f + v0 0 * ip f f + v0 1 * kn2 f f ≤ (1 - oe2) * QF 14 f f - oe3 * QF 12 f f + (ocs - oe0) * ip f f := by
    simp only [QF, r16, r12, kb2, kc2]
    --> ⊢ 2 * |kb 16| * kn2 f f + kc 16 0 * ip f f + (1 - oe2) * RF 14 f f + v0 0 * ip f f + v0 1 * kn2 f f ≤ (1 - oe2) * (2 * |kb 12| * kn2 f f + kc 12 0 * ip f f + RF 14 f f) - oe3 * (2 * |kb 12| * kn2 f f + kc 12 0 * ip f f + 0) + (ocs - oe0) * ip f f
    linarith [mul_le_mul_of_nonneg_right kb1 (kn2_nn f), mul_le_mul_of_nonneg_right kc1 (ip_nn f)]
  unfold YS; /-> ⊢ (1 + oeps) * ∑ A ∈ range 4, ipv (YA A) f f ≤ … -/ linarith

def hχ (e : ℕ) := gs (ha e) (pt (hx e) (hy e) (hz e))
theorem ha_pos (e) : 0 < ha e := add_pos_of_nonneg_of_pos (gt_nn _) (l_a_pos _)
theorem hχ_trial (e) : Trial (hχ e) := trial_gs (ha_pos e) _
def eta (p : ℕ) := lc hN (hF p) hχ
theorem eta_trial (p) : Trial (eta p) := trial_lc hχ_trial
theorem eta_eq (p) : eta p = lc gC (fun _ => -1) fun a => lc l_n (fun q => usg p q * gCd a (tri p q)) fun q y => gf a y * l_φ q y := by
  ext x
  --> x : Space  ⊢ eta p x = lc gC (fun x => -1) (fun a => …) x
  refine (sum_range_div_mod gC l_K fun a b => hF0 p a b * gs (Numerics.gt a + l_a b) (pt (md (Numerics.gt a) (gx a) (l_a b) (l_x b))
    (md (Numerics.gt a) (gy a) (l_a b) (l_y b)) (md (Numerics.gt a) (gz a) (l_a b) (l_z b))) x).trans (sum_congr rfl fun a _ => ?_)
  --> a : ℕ;  x✝ : a ∈ range gC
  --> ⊢ ∑ j ∈ range l_K, hF0 p a j * gs (gt a + l_a j) (pt (md (gt a) (gx a) (l_a j) (l_x j)) (md (gt a) (gy a) (l_a j) (l_y j)) (md (gt a) (gz a) (l_a j) (l_z j))) x = (fun x => -1) a * … a x
  have e (q) : gf a x * l_φ q x = ∑ b ∈ range l_K, l_C q b * (gf a x * l_χ b x) := by simp only [l_φ, lc, mul_sum, mul_left_comm]
  simp only [lc, e]; rw [← mv, mul_sum]; sc
  --> x✝ : x✝¹ ∈ range l_K
  --> ⊢ hF0 p a x✝¹ * gs (gt a + l_a x✝¹) (pt (md (gt a) (gx a) (l_a x✝¹) (l_x x✝¹)) (md (gt a) (gy a) (l_a x✝¹) (l_y x✝¹)) (md (gt a) (gz a) (l_a x✝¹) (l_z x✝¹))) x = -1 * ((∑ k ∈ range l_n, usg p k * gCd a (tri p k) * l_C k x✝¹) * (gf a x * l_χ x✝¹ x))
  rw [gf, l_χ, gs_mul (add_pos_of_nonneg_of_pos (gt_nn _) (l_a_pos _)), gP, l_P, pt_mid, pt_ds, hF0]; ring
theorem shift {B} (b : Bil B) {f g ρ : Space → ℝ} {c e : ℝ} (hf : Trial f) (hg : Trial g) (hρ : Trial ρ)
    (h : ∀ u, Trial u → 2 * ip ρ u ≤ B u u + c) (he : 0 < e) (s : ℝ) :
    1 / e * (2 * ip ρ g - c - B g g) ≤ e * s ^ 2 * B f f + 2 * s * (B f g - ip ρ f) := by
  have := h (fun x => e * s * f x + 1 * g x) (by fun_prop)
  --> this : (2 * ip ρ fun x => e * s * f x + 1 * g x) ≤ (B (fun x => e * s * f x + 1 * g x) fun x => e * s * f x + 1 * g x) + c
  rw [ip_comm, bil_ip.lin _ _ hf hg hρ fun _ => rfl, b.sq _ _ hf hg fun _ => rfl, ip_comm f, ip_comm g] at this
  --> this : 2 * (e * s * ip ρ f + 1 * ip ρ g) ≤ (e * s) ^ 2 * B f f + 2 * (e * s) * 1 * B f g + 1 ^ 2 * B g g + c
  rw [one_div, inv_mul_le_iff₀ he]; /-> ⊢ 2 * ip ρ g - c - B g g ≤ e * (e * s ^ 2 * B f f + 2 * s * (B f g - ip ρ f)) -/ linarith
def F1 (u : Space → ℝ) : ℝ := 2 * |kb 12| * kn2 u u + (kc 12 0 + ocs) * ip u u - YS u u +
  ∑ p ∈ range l_n, ip (eta p) u * ip (l_φ p) u - S2 fun p r => mh p r * (ip (l_φ p) u * ip (l_φ r) u)
theorem stage2 (K : Ker.Facts) (G : Four.Facts) (C : Cover.Facts) (F : One.Facts) {ψ} (hψ : Trial ψ) :
    -RF 14 (fun x => ψ x - vv ψ x) (fun x => ψ x - vv ψ x) ≤ F1 ψ := by
  obtain ⟨e0, e2, e3, ep, -, KM, nZ⟩ := F.1
  --> e0 : 0 < oe0;  e2 : 0 < oe2;  e3 : 0 < oe3;  ep : 0 < oeps;  KM : l_K ≤ oM;  nZ : l_n ≤ oZ
  have m (k) (h : k < 6 := by omega) : Mult (12 + k) := G.1 k h
  obtain ⟨z, hz⟩ : ∃ z : ℕ → ℝ, ∀ k, ip (row oFp k) ψ = z k := ⟨_, fun _ => rfl⟩
  have pad (c : ℕ → ℝ) : lc oM (fun i => if i < l_K then c i else 0) oχ = lc l_K c l_χ := by
    ext x; simp only [lc, ite_mul, zero_mul, cut KM]
    --> x : Space  ⊢ ∑ i ∈ range l_K, c i * oχ i x = ∑ i ∈ range l_K, c i * l_χ i x
    exact sum_congr rfl fun i h => by simp only [oχ, oa, ox, oy, oz, if_pos (mem_range.1 h), l_χ, l_P]
  have zn (p) (h : p ∈ range l_n) : ip (l_φ p) ψ = z p := by
    rw [← hz, l_φ, ← pad, row]; congr 2; ext i; /-> i : ℕ  ⊢ (if i < l_K then l_C p i else 0) = oFp p i -/ rw [oFp, if_pos (mem_range.1 h)]
  have vE (x) : vv ψ x = fn oFv z x := by
    rw [vv, fn, lc, lc, ← cut nZ]; refine sum_congr rfl fun k _ => ?_; split_ifs with h
    --> k : ℕ;  x✝ : k ∈ range oZ;  h : k < l_n  ⊢ ip (l_φ k) ψ * lc l_K (wU k) l_χ x = z k * row oFv k x
    · rw [zn k (mem_range.2 h), ← pad, row]; congr 2; ext i; /-> i : ℕ  ⊢ (if i < l_K then wU k i else 0) = oFv k i -/ rw [oFv, if_pos h]
    --> k : ℕ;  x✝ : k ∈ range oZ;  h : ¬k < l_n  ⊢ 0 = z k * row oFv k x
    · simp [row, lc, oFv, h]
  have Te : Trial (lc l_n z eta) := trial_lc eta_trial
  obtain ⟨f, hf, fE⟩ : ∃ f, Trial f ∧ ∀ x, ψ x = 1 * f x + 1 * fn oFu z x := ⟨fun x => ψ x - fn oFu z x, by fun_prop, fun _ => by ring⟩
  have T (F) := fn_trial F z
  --> T : ∀ (F : ℕ → ℕ → ℝ), Trial (fn F z)
  have ev (F x) : fn F z x = ∑ k ∈ range oZ, ∑ i ∈ range oM, z k * (F k i * oχ i x) := by simp only [fn, row, lc, mul_sum]
  have ef (F) : ip (fn F z) f = ∑ k ∈ range oZ, ∑ i ∈ range oM, z k * (F k i * ip (oχ i) f) := by
    rw [fn, ip_lc (row_trial F) hf]; /-> ⊢ ∑ i ∈ range oZ, z i * ip (row F i) f = ∑ k ∈ range oZ, ∑ i ∈ range oM, z k * (F k i * ip (oχ i) f) -/ simp only [row, ip_lc oχ_trial hf, mul_sum]
  have dE (x) : fn oFd z x = 1 * fn oFu z x + -1 * fn oFv z x := by
    simp only [ev, mul_sum, ← sum_add_distrib]; sc; sc; rw [oFd]; /-> x✝³ : ℕ;  x✝² : x✝³ ∈ range oZ;  x✝¹ : ℕ;  x✝ : x✝¹ ∈ range oM  ⊢ z x✝³ * ((oFu x✝³ x✝¹ - oFv x✝³ x✝¹) * oχ x✝¹ x) = 1 * (z x✝³ * (oFu x✝³ x✝¹ * oχ x✝¹ x)) + -1 * (z x✝³ * (oFv x✝³ x✝¹ * oχ x✝¹ x)) -/ ring
  have sE {u} (h : Trial u) : ip (fn oFs z) u = ∑ A ∈ range 4, ip (fn (oD (4 + A)) z) u := by
    have : fn oFs z = lc 4 (fun _ => 1) fun A => fn (oD (4 + A)) z := by
      ext x; rw [lc]; simp only [ev, one_mul, oFs, sum_mul, mul_sum]; /-> x : Space  ⊢ ∑ x_1 ∈ range oZ, ∑ x_2 ∈ range oM, ∑ i ∈ range 4, z x_1 * (oD (4 + i) x_1 x_2 * oχ x_2 x) = ∑ x_1 ∈ range 4, ∑ x_2 ∈ range oZ, ∑ i ∈ range oM, z x_2 * (oD (4 + x_1) x_2 i * oχ i x) -/ rw [sum_congr rfl fun _ _ => sum_comm, sum_comm]
    --> this : fn oFs z = lc 4 (fun x => 1) fun A => fn (oD (4 + A)) z
    rw [this, ip_lc (fun _ => T _) h]; /-> ⊢ ∑ i ∈ range 4, 1 * ip (fn (oD (4 + i)) z) u = ∑ A ∈ range 4, ip (fn (oD (4 + A)) z) u -/ simp only [one_mul]
  have lin : ip (fn oFq z) f = ip (fn oFt z) f - ip (fn oFr z) f - ocs * ip (fn oFu z) f + ip (fn oFs z) f - ip (fn oFo z) f := by
    simp only [ef, mul_sum, ← sum_add_distrib, ← sum_sub_distrib]; sc; sc; rw [oFq]; /-> x✝³ : ℕ;  x✝² : x✝³ ∈ range oZ;  x✝¹ : ℕ;  x✝ : x✝¹ ∈ range oM  ⊢ z x✝³ * ((oFt x✝³ x✝¹ - oFr x✝³ x✝¹ - ocs * oFu x✝³ x✝¹ + oFs x✝³ x✝¹ - oFo x✝³ x✝¹) * ip (oχ x✝¹) f) = z x✝³ * (oFt x✝³ x✝¹ * ip (oχ x✝¹) f) - z x✝³ * (oFr x✝³ x✝¹ * ip (oχ x✝¹) f) - ocs * (z x✝³ * (oFu x✝³ x✝¹ * ip (oχ x✝¹) f)) + z x✝³ * (oFs x✝³ x✝¹ * ip (oχ x✝¹) f) - z x✝³ * (oFo x✝³ x✝¹ * ip (oχ x✝¹) f) -/ ring
  have i1 := shift (B := QF 12) (c := QF 13 (fn oFr z) (fn oFr z)) (m 0).bil hf (T oFv) (T oFr) (fun u h => dual3 K G F 0 (by omega) h (fn_pl _ _)) e3 1
  --> i1 : 1 / oe3 * (2 * ip (fn oFr z) (fn oFv z) - QF 13 (fn oFr z) (fn oFr z) - QF 12 (fn oFv z) (fn oFv z)) ≤ oe3 * 1 ^ 2 * QF 12 f f + 2 * 1 * (QF 12 f (fn oFv z) - ip (fn oFr z) f)
  have i2 := shift (B := QF 14) (c := QF 15 (fn oFq z) (fn oFq z)) (m 2).bil hf (T oFd) (T oFq) (fun u h => dual3 K G F 1 (by omega) h (fn_pl _ _)) e2 1
  --> i2 : 1 / oe2 * (2 * ip (fn oFq z) (fn oFd z) - QF 15 (fn oFq z) (fn oFq z) - QF 14 (fn oFd z) (fn oFd z)) ≤ oe2 * 1 ^ 2 * QF 14 f f + 2 * 1 * (QF 14 f (fn oFd z) - ip (fn oFq z) f)
  have i3 := sum_le_sum fun A (hA : A ∈ range 4) => shift (c := ipv (VA A) (fn (oD (4 + A)) z) (fn (oD (4 + A)) z)) (bil_ipv (YA_slow A).weight) hf (T oFu) (T (oD (4 + A)))
    (fun u h => by
      --> A : ℕ;  hA : A ∈ range 4;  u : Space → ℝ;  h : Trial u
      --> ⊢ 2 * ip (fn (oD (4 + A)) z) u ≤ ipv (YA A) u u + ipv (VA A) (fn (oD (4 + A)) z) (fn (oD (4 + A)) z)
      rw [mem_range] at hA
      --> hA : A < 4
      rw [ip, ipv, ipv, ← integral_const_mul, ← integral_add (by fun_prop) (by fun_prop)]
      --> ⊢ ∫ (a : Space), 2 * (fn (oD (4 + A)) z a * u a) ≤ ∫ (a : Space), YA A a * (u a * u a) + VA A a * (fn (oD (4 + A)) z a * fn (oD (4 + A)) z a)
      refine integral_mono_ae (by fun_prop) (by fun_prop) ((volume.ae_ne (nuc A)).mono fun x hx => ?_)
      --> x : Space;  hx : x ≠ nuc A  ⊢ (fun a => 2 * (fn (oD (4 + A)) z a * u a)) x ≤ (fun a => …) x
      have p := sq_pos_ne hx
      --> p : 0 < ‖x - nuc A‖ ^ 2
      have k (j) (a : 4 ≤ j) (b : j < 12) : kf j (‖x - nuc A‖ ^ 2) = KG j (x - nuc A) := by
        have := F.2.1 (j - 4) (by omega); rw [Nat.add_sub_cancel' a] at this
        --> this : ka j = 0 ∧ kd j = 0
        rw [kf_space K _ (.inl b), this.1, this.2]; /-> ⊢ 0 * yu (x - nuc A) + 0 * (1 / ‖x - nuc A‖ ^ 2) + KG j (x - nuc A) = KG j (x - nuc A) -/ ring
      have := young (kf_nn K (by omega) p) (kf_prod K (k := A + 1) (by omega) p) (u x) (fn (oD (4 + A)) z x)
      --> this : 2 * (fn (oD (4 + A)) z x * u x) ≤ kf (2 * (A + 1) + 2) (‖x - nuc A‖ ^ 2) * (u x * u x) + kf (2 * (A + 1) + 3) (‖x - nuc A‖ ^ 2) * (fn (oD (4 + A)) z x * fn (oD (4 + A)) z x)
      rwa [k _ (by omega) (by omega), k _ (by omega) (by omega)] at this) ep (-1)
  --> i3 : ∑ i ∈ range 4, 1 / oeps * (2 * ip (fn (oD (4 + i)) z) (fn oFu z) - ipv (VA i) (fn (oD (4 + i)) z) (fn (oD (4 + i)) z) - ipv (YA i) (fn oFu z) (fn oFu z)) ≤ ∑ i ∈ range 4, (oeps * (-1) ^ 2 * ipv (YA i) f f + 2 * -1 * (ipv (YA i) f (fn oFu z) - ip (fn (oD (4 + i)) z) f))
  simp only [← mul_sum, sum_add_distrib, sum_sub_distrib, ← sE hf, ← sE (T oFu), ← YS.eq_1] at i3
  --> i3 : 1 / oeps * (2 * ip (fn oFs z) (fn oFu z) - ∑ x ∈ range 4, ipv (VA x) (fn (oD (4 + x)) z) (fn (oD (4 + x)) z) - YS (fn oFu z) (fn oFu z)) ≤ oeps * (-1) ^ 2 * YS f f + 2 * -1 * (YS f (fn oFu z) - ip (fn oFs z) f)
  have i4 : -(1 / oe0 * (1 / 4 * ip (lc l_n z eta) (lc l_n z eta) - ip (fn oFo z) (lc l_n z eta) + ip (fn oFo z) (fn oFo z))) ≤
      oe0 * ip f f + ip f (lc l_n z eta) - 2 * ip (fn oFo z) f := by
    obtain ⟨g, hg, gE⟩ : ∃ g, Trial g ∧ ∀ x, g x = -1 * fn oFo z x + 1 / 2 * lc l_n z eta x := ⟨fun x => -1 * fn oFo z x + 1 / 2 * lc l_n z eta x, by fun_prop, fun _ => rfl⟩
    have := ip_nn fun x => 1 * g x + oe0 * f x
    --> this : 0 ≤ ip (fun x => 1 * g x + oe0 * f x) fun x => 1 * g x + oe0 * f x
    rw [bil_ip.sq _ _ hg hf fun _ => rfl, bil_ip.sq _ _ (T _) Te gE, bil_ip.lin _ _ (T _) Te hf gE, ip_comm (lc _ _ _) f] at this
    --> this : 0 ≤ 1 ^ 2 * ((-1) ^ 2 * ip (fn oFo z) (fn oFo z) + 2 * -1 * (1 / 2) * ip (fn oFo z) (lc l_n z eta) + (1 / 2) ^ 2 * ip (lc l_n z eta) (lc l_n z eta)) + 2 * 1 * oe0 * (-1 * ip (fn oFo z) f + 1 / 2 * ip f (lc l_n z eta)) + oe0 ^ 2 * ip f f
    rw [← mul_neg, one_div oe0, inv_mul_le_iff₀ e0]; /-> ⊢ -… ≤ oe0 * (oe0 * ip f f + ip f (lc l_n z eta) - 2 * ip (fn oFo z) f) -/ linarith
  have s1 := stage1 K G C F hf
  --> s1 : (1 + oeps) * YS f f ≤ (1 - oe2) * QF 14 f f - oe3 * QF 12 f f + (ocs - oe0) * ip f f + olam * n2 oZ fun k => ip (row oFp k) f
  have pSpu : quad oZ (fun k l => oPSpu k l) z = ip (fn oFp z) (fn oFu z) := prod_eq bil_ip oS_eq oFp oFu z
  have pSsu : quad oZ (fun k l => oPSsu k l) z = ip (fn oFs z) (fn oFu z) := prod_eq bil_ip oS_eq oFs oFu z
  have pSuu : quad oZ (fun k l => oPSuu k l) z = ip (fn oFu z) (fn oFu z) := prod_eq bil_ip oS_eq oFu oFu z
  have pSrv : quad oZ (fun k l => oPSrv k l) z = ip (fn oFr z) (fn oFv z) := prod_eq bil_ip oS_eq oFr oFv z
  have pSqd : quad oZ (fun k l => oPSqd k l) z = ip (fn oFq z) (fn oFd z) := prod_eq bil_ip oS_eq oFq oFd z
  have pSoo : quad oZ (fun k l => oPSoo k l) z = ip (fn oFo z) (fn oFo z) := prod_eq bil_ip oS_eq oFo oFo z
  have pAvv : quad oZ (fun k l => oPAvv k l) z = QF 12 (fn oFv z) (fn oFv z) := prod_eq (m 0).bil (oQ_eq G 0) oFv oFv z
  have pAuv : quad oZ (fun k l => oPAuv k l) z = QF 12 (fn oFu z) (fn oFv z) := prod_eq (m 0).bil (oQ_eq G 0) oFu oFv z
  have pGrr : quad oZ (fun k l => oPGrr k l) z = QF 13 (fn oFr z) (fn oFr z) := prod_eq (m 1).bil (oQ_eq G 1) oFr oFr z
  have pDdd : quad oZ (fun k l => oPDdd k l) z = QF 14 (fn oFd z) (fn oFd z) := prod_eq (m 2).bil (oQ_eq G 2) oFd oFd z
  have pHqq : quad oZ (fun k l => oPHqq k l) z = QF 15 (fn oFq z) (fn oFq z) := prod_eq (m 3).bil (oQ_eq G 3) oFq oFq z
  have pYuu : quad oZ (fun k l => oPYuu k l) z = YS (fn oFu z) (fn oFu z) := prod_eq bil_YS oY_eq oFu oFu z
  have pV (A) : quad oZ (oPV A) z = ipv (VA A) (fn (oD (4 + A)) z) (fn (oD (4 + A)) z) := prod_eq (bil_ipv (VA_slow A).weight) (oV_eq A) _ _ z
  have pO (F : ℕ → ℕ → ℝ) : ∑ k ∈ range oZ, z k * ∑ l ∈ range l_n, z l * ∑ i ∈ range oM, F k i * hXO l i = ip (fn F z) (lc l_n z eta) := by
    have e (i j) : ip (oχ i) (hχ j) = hO i j := by simp only [ip, oχ, hχ, int_gs2 (add_pos (oa_pos i) (ha_pos j)), pt_ds, hO]
    rw [fn, bil_ip.both (row_trial F) eta_trial]; /-> ⊢ … = ∑ i ∈ range oZ, z i * ∑ j ∈ range l_n, z j * ip (row F i) (eta j) -/ simp only [row, eta, bil_ip.both oχ_trial hχ_trial, e, hXO]
  have pH : ∑ k ∈ range l_n, z k * ∑ l ∈ range l_n, z l * hPh k l = ip (lc l_n z eta) (lc l_n z eta) := by
    have e (i j) : ip (hχ i) (hχ j) = hS i j := by simp only [ip, hχ, int_gs2 (add_pos (ha_pos i) (ha_pos j)), pt_ds, hS]
    rw [bil_ip.both eta_trial eta_trial]; /-> ⊢ … = ∑ i ∈ range l_n, z i * ∑ j ∈ range l_n, z j * ip (eta i) (eta j) -/ simp only [eta, bil_ip.both hχ_trial hχ_trial, e, hXS, hPh]
  have pY : quad oZ (fun k l => ∑ j ∈ range oZ, (2 * oT k j - olam * oYy j k) * oYy j l) z = 2 * ip (fn oFt z) f - olam * n2 oZ fun k => ip (row oFp k) f := by
    have y (j) (h : j ∈ range oZ) : ∑ l ∈ range oZ, z l * oYy j l = ip (row oFp j) f := by
      have a := hz j
      --> a : ip (row oFp j) ψ = z j
      have b (l) : ip (row oFp j) (row oFu l) = oPSpu j l := row_eq bil_ip oS_eq _ _ j l
      rw [ip_comm, bil_ip.lin _ _ hf (T _) (row_trial _ _) fE, ip_comm f, ip_comm (fn _ _), fn, ip_lc' (row_trial _) (row_trial _ _)] at a
      --> a : 1 * ip (row oFp j) f + 1 * ∑ i ∈ range oZ, z i * ip (row oFp j) (row oFu i) = z j
      simp only [b] at a
      --> a : 1 * ip (row oFp j) f + 1 * ∑ x ∈ range oZ, z x * oPSpu j x = z j
      simp only [oYy, mul_sub, sum_sub_distrib, dl, mul_ite, mul_zero, sum_ite_eq, h, if_true]; /-> ⊢ z j * 1 - ∑ x ∈ range oZ, z x * oPSpu j x = ip (row oFp j) f -/ linarith
    have t (k) : ip (row oFt k) f = ∑ j ∈ range oZ, oT k j * ip (row oFp j) f := by simp only [row, ip_lc oχ_trial hf, oFt]; /-> ⊢ ∑ i ∈ range oM, (∑ l ∈ range oZ, oT k l * oFp l i) * ip (oχ i) f = ∑ x ∈ range oZ, oT k x * ∑ i ∈ range oM, oFp x i * ip (oχ i) f -/ exact mv ..
    rw [qouter _ _ (fun k j => 2 * oT k j - olam * oYy j k) (fun l j => oYy j l), fn, ip_lc (row_trial _) hf]; simp only [t]
    --> ⊢ ∑ j ∈ range oZ, (∑ k ∈ range oZ, z k * (2 * oT k j - olam * oYy j k)) * ∑ l ∈ range oZ, z l * oYy j l = 2 * ∑ x ∈ range oZ, z x * ∑ j ∈ range oZ, oT x j * ip (row oFp j) f - …
    rw [← mv z _ oT, n2, mul_sum, mul_sum, ← sum_sub_distrib]; refine sum_congr rfl fun j h => ?_
    --> j : ℕ;  h : j ∈ range oZ
    --> ⊢ … = 2 * ((∑ k ∈ range oZ, z k * oT k j) * ip (row oFp j) f) - olam * ip (row oFp j) f ^ 2
    simp only [mul_sub, sum_sub_distrib, mul_left_comm (z _), ← mul_sum, y j h]; /-> ⊢ (2 * ∑ i ∈ range oZ, z i * oT i j - olam * ip (row oFp j) f) * ip (row oFp j) f = … -/ ring
  have p : 0 ≤ quad oZ (fun k l => oFin k l) z := F.2.2.2.1 z
  simp only [oFin, qadd, qsub, qmul, qcut nZ nZ, qcut le_rfl nZ, pY, qsum oZ 4] at p
  simp only [hPu, hPo, pO, pH, pV, pSpu, pSsu, pSuu, pSrv, pSqd, pSoo, pAvv, pAuv, pGrr, pDdd, pHqq, pYuu] at p
  obtain ⟨-, -, -, -, n12, kb2, kc2⟩ := F.2.2.1
  --> n12 : kn 12 = 1;  kb2 : kb 14 = kb 12;  kc2 : kc 14 0 = kc 12 0
  have r12 (u) : RF 12 u u = 0 := by simp [RF, n12]
  have a (u) : -RF 14 u u = QF 12 u u - QF 14 u u := by simp only [QF, r12, kb2, kc2]; /-> ⊢ -RF 14 u u = 2 * |kb 12| * kn2 u u + kc 12 0 * ip u u + 0 - (2 * |kb 12| * kn2 u u + kc 12 0 * ip u u + RF 14 u u) -/ ring
  have b : F1 ψ = QF 12 ψ ψ + ocs * ip ψ ψ - YS ψ ψ + ip ψ (lc l_n z eta) - ∑ k ∈ range l_n, z k * ∑ l ∈ range l_n, z l * mh k l := by
    rw [ip_comm ψ (lc _ _ _), ip_lc eta_trial hψ]; simp +contextual only [F1, QF, r12, S2, zn]; congr 1
    --> ⊢ 2 * |kb 12| * kn2 ψ ψ + (kc 12 0 + ocs) * ip ψ ψ - YS ψ ψ + ∑ x ∈ range l_n, ip (eta x) ψ * z x = 2 * |kb 12| * kn2 ψ ψ + kc 12 0 * ip ψ ψ + 0 + ocs * ip ψ ψ - YS ψ ψ + ∑ i ∈ range l_n, z i * ip (eta i) ψ
    · simp only [mul_comm (z _)]; /-> ⊢ … = … + ∑ x ∈ range l_n, ip (eta x) ψ * z x -/ ring
    --> ⊢ ∑ x ∈ range l_n, ∑ x_1 ∈ range l_n, mh x x_1 * (z x * z x_1) = …
    · sc; rw [mul_sum]; sc; /-> x✝³ : ℕ;  x✝² : x✝³ ∈ range l_n;  x✝¹ : ℕ;  x✝ : x✝¹ ∈ range l_n  ⊢ mh x✝³ x✝¹ * (z x✝³ * z x✝¹) = z x✝³ * (z x✝¹ * mh x✝³ x✝¹) -/ ring
  have A : Bil (QF 12) := (m 0).bil
  have D : Bil (QF 14) := (m 2).bil
  rw [a, b, A.sq (u := fun x => ψ x - vv ψ x) 1 (-1) hψ (T oFv) fun x => by rw [vE]; /-> x : Space  ⊢ ψ x - fn oFv z x = 1 * ψ x + -1 * fn oFv z x -/ ring,
    D.sq (u := fun x => ψ x - vv ψ x) 1 1 hf (T oFd) fun x => by rw [vE, fE, dE]; ring, A.lin _ _ hf (T _) (T oFv) fE,
    bil_ip.sq _ _ hf (T _) fE, bil_YS.sq _ _ hf (T _) fE, bil_ip.lin _ _ hf (T _) Te fE, ip_comm f (fn oFu z)]
  linear_combination p + i1 + i2 + i3 + i4 + s1 - 2 * lin
end W
end
end

-- Module Lower
def Lower.Facts : Prop :=
  (((0 : ℕ) < (Numerics.«gJ»)) ∧ (∀ «A» : ℕ, «A» < (4 : ℕ) → (((Numerics.«kn» (((2 : ℕ) * («A» + (1 : ℕ))) + (2 : ℕ))) = (((1 : ℕ) + (Numerics.«gJ»)) + (Numerics.«kn» ((18 : ℕ) + «A»)))) ∧ (((Numerics.«kt» (((2 : ℕ) * («A» + (1 : ℕ))) + (2 : ℕ)) (0 : ℕ)) = (0 : ℝ)) ∧ (((Numerics.«ka» ((18 : ℕ) + «A»)) = (-(Numerics.«nq» «A»))) ∧ (∀ «j» : ℕ, «j» < (Numerics.«kn» ((18 : ℕ) + «A»)) → (((Numerics.«kc» (((2 : ℕ) * («A» + (1 : ℕ))) + (2 : ℕ)) (((1 : ℕ) + (Numerics.«gJ»)) + «j»)) = (Numerics.«kc» ((18 : ℕ) + «A») «j»)) ∧ ((Numerics.«kt» (((2 : ℕ) * («A» + (1 : ℕ))) + (2 : ℕ)) (((1 : ℕ) + (Numerics.«gJ»)) + «j»)) = (Numerics.«kt» ((18 : ℕ) + «A») «j»))))))))) ∧
  ((((2 : ℝ) * (|(Numerics.«kb» (12 : ℕ))|)) + ((8 : ℝ) * (∑ «A» ∈ Finset.range (4 : ℕ), (Numerics.«kd» ((18 : ℕ) + «A»))))) ≤ (1 : ℝ)) ∧
  True
section
noncomputable section
namespace W
open QM Finset Numerics Real Fock
variable {ψ : Config 17 → ℝ}
section
variable {E : Type} [NormedAddCommGroup E] [NormedSpace ℝ E] [FiniteDimensional ℝ E] [MeasureSpace E] [BorelSpace E]
  [(volume : Measure E).IsAddHaarMeasure] (s : Slice E (Config 17))
theorem tonelli {q : Space → (E → ℝ) → ℝ} {Q : Space → ℝ} (h : ∀ z, s.Lifts ψ (q z) (Q z)) (p : ∀ z u, 0 ≤ q z u)
    (m : Measurable fun v : Config 17 × Space => q v.2 fun y => ψ (s.put v.1 y)) :
    (∀ z, 0 ≤ Q z) ∧ Measurable Q ∧ ∫⁻ x, (∫⁻ z, .ofReal (q z fun y => ψ (s.put x y))) ∂s.rest = ∫⁻ z, .ofReal (Q z) := by
  have : SFinite s.rest := by unfold Slice.rest; infer_instance
  refine ⟨fun z => (h z).2 ▸ integral_nonneg fun _ => p _ _, ?_, ?_⟩
  --> ⊢ Measurable Q
  · rw [← funext fun z => (h z).2]; /-> ⊢ Measurable fun z => ∫ (x : Config 17), q z fun y => ψ (s.put x y) ∂s.rest -/ exact m.stronglyMeasurable.integral_prod_left'.measurable
  --> ⊢ ∫⁻ (x : Config 17), ∫⁻ (z : Space), ENNReal.ofReal (q z fun y => ψ (s.put x y)) ∂s.rest = ∫⁻ (z : Space), ENNReal.ofReal (Q z)
  rw [lintegral_lintegral_swap m.ennreal_ofReal.aemeasurable]; congr 1; ext z
  --> z : Space
  --> ⊢ ∫⁻ (x : Config 17), ENNReal.ofReal (q z fun y => ψ (s.put x y)) ∂s.rest = ENNReal.ofReal (Q z)
  rw [← (h z).2, ofReal_integral_eq_lintegral_ofReal (h z).1 (.of_forall fun _ => p _ _)]
theorem meas_ov (h : Test ψ) {f : Space → E → ℝ} (c : Continuous fun v : Space × E => f v.1 v.2) :
    Measurable fun v : Config 17 × Space => ∫ y, f v.2 y * ψ (s.put v.1 y) := by
  have a := h.smooth.continuous
  --> a : Continuous ψ
  have : Continuous fun v : (Config 17 × Space) × E => f v.1.2 v.2 * ψ (s.put v.1.1 v.2) :=
    (c.comp (continuous_fst.snd.prodMk continuous_snd)).mul (a.comp (by unfold Slice.put; /-> ⊢ Continuous fun v => v.1.1 + s.embed (v.2 - s.get v.1.1) -/ fun_prop))
  exact this.stronglyMeasurable.integral_prod_right'.measurable
end
theorem ofReal_le {X} [MeasurableSpace X] {μ : Measure X} {f : X → ℝ} (h : Integrable f μ) : ENNReal.ofReal (∫ x, f x ∂μ) ≤ ∫⁻ x, .ofReal (f x) ∂μ := by
  rw [integral_eq_lintegral_pos_part_sub_lintegral_neg_part h]
  --> ⊢ ENNReal.ofReal ((∫⁻ (a : X), ENNReal.ofReal (f a) ∂μ).toReal - (∫⁻ (a : X), ENNReal.ofReal (-f a) ∂μ).toReal) ≤ ∫⁻ (x : X), ENNReal.ofReal (f x) ∂μ
  exact ENNReal.ofReal_le_of_le_toReal (sub_le_self _ ENNReal.toReal_nonneg)
theorem la_cont (s) : Continuous fun p : Space × Space => la s p.1 p.2 := by
  unfold la lc
  --> ⊢ Continuous fun p => ∑ i ∈ range l_n, (fun x => ze s x p.1) i * l_φ i p.2
  exact continuous_finsetSum (range l_n) fun p _ => (ze_trial s p).tempered.continuous.fst'.mul (l_φ_trial p).tempered.continuous.snd'
theorem xq_cont (s) : Continuous fun p : Space × Space => xq s p.1 p.2 := (xi_cont s).sub (la_cont s)
theorem xc_cont (s) : Continuous fun p : Space × Space => xc s p.1 p.2 := (xi_cont s).add (la_cont s)
def Q1 (ψ : Config 17 → ℝ) (i : Fin 17) (z : Space) := ∑ s ∈ range wS, wL s * rdm₁ ψ i (xq s z) (xq s z)
def G1 (ψ : Config 17 → ℝ) (i : Fin 17) := |kb 12| * (∫ x, gradSqOf i ψ x) + (kc 12 0 + ocs) * (∫ x, ψ x ^ 2) -
  ∑ A ∈ range 4, (∫ x, YA A (x i) * ψ x ^ 2) + ∑ p ∈ range l_n, rdm₁ ψ i (eta p) (l_φ p) - S2 fun p r => mh p r * rdm₁ ψ i (l_φ p) (l_φ r)
theorem one_lift (V : Wave.Facts) (st : ∀ u, Trial u → -RF 14 (fun x => u x - vv u x) (fun x => u x - vv u x) ≤ F1 u) (h : Test ψ) (i) :
    Integrable (Q1 ψ i) ∧ ∫ z, Q1 ψ i z ≤ G1 ψ i := by
  have O {f g} (a : Trial f) (b : Trial g) : (Slice.one i).Lifts ψ (fun u => ip f u * ip g u) (rdm₁ ψ i f g) := by
    rw [← Slice.one_rdm]; /-> ⊢ (Slice.one i).Lifts ψ (fun u => ip f u * ip g u) ((Slice.one i).rdm ψ f g) -/ exact Slice.lifts_overlaps _ h.rapid a.weight b.weight
  have p (z u) : 0 ≤ q1 z u := sum_nonneg fun s hs => mul_nonneg (V.2.1.1 s (mem_range.1 hs)).le (mul_self_nonneg _)
  obtain ⟨n, m, e⟩ := tonelli (ψ := ψ) (Slice.one i) (q := q1) (Q := Q1 ψ i) (fun z => .sum _ fun s _ => (O (xq_trial s z) (xq_trial s z)).const_mul _) p
    (Finset.measurable_sum _ fun s _ => ((meas_ov _ h (xq_cont s)).mul (meas_ov _ h (xq_cont s))).const_mul _)
  --> n : ∀ (z : Space), 0 ≤ Q1 ψ i z;  m : Measurable (Q1 ψ i)
  --> e : ∫⁻ (x : Config 17), ∫⁻ (z : Space), ENNReal.ofReal (q1 z fun y => ψ ((Slice.one i).put x y)) ∂(Slice.one i).rest = ∫⁻ (z : Space), ENNReal.ofReal (Q1 ψ i z)
  have g := lifts_gradSq h i (Weight.const 1)
  --> g : (Slice.one i).Lifts ψ (fun u => ∫ (y : Space), 1 * gradSq u y) (∫ (x : Config 17), 1 * gradSqOf i ψ x)
  simp only [one_mul] at g
  --> g : (Slice.one i).Lifts ψ (fun u => ∫ (y : Space), gradSq u y) (∫ (x : Config 17), gradSqOf i ψ x)
  have L := ((((g.const_mul |kb 12|).add (((Slice.one i).lifts_sq h.rapid).const_mul (kc 12 0 + ocs))).sub
    (.sum (range 4) fun A _ => (Slice.one i).lifts_mean h.rapid (YA_slow A).weight)).add (.sum (range l_n) fun p _ => O (eta_trial p) (l_φ_trial p))).sub
    (.sum (range l_n) fun p _ => .sum (range l_n) fun r _ => (O (l_φ_trial p) (l_φ_trial r)).const_mul (mh p r))
  have T (x) := ((Slice.one i).test h x).trial
  --> T : ∀ (x : Config 17), Trial fun y => ψ ((Slice.one i).put x y)
  have L' : (Slice.one i).Lifts ψ F1 (G1 ψ i) := by
    have k {f} (hf : Trial f) : 2 * |kb 12| * kn2 f f = |kb 12| * ∫ x, gradSq f x := by
      simp only [gradSq, sq, kn2]; rw [integral_finsetSum _ fun _ _ => by fun_prop, ← sum_div]; /-> ⊢ 2 * |kb 12| * ((∑ i, ∫ (x : Space), pd (unit i) f x * pd (unit i) f x) / 2) = |kb 12| * ∑ i, ∫ (a : Space), pd (unit i) f a * pd (unit i) f a -/ ring
    have l (f) : ip f f = ∫ x, f x ^ 2 := by simp only [ip, sq]
    have l2 (v f) : ipv v f f = ∫ x, v x * f x ^ 2 := by simp only [ipv, sq]
    simp only [Slice.Lifts, F1, k (T _), l, YS, l2, S2, G1, Slice.one_get] at L ⊢; exact L
  have le (x) := (q1_int V (T x)).2.trans_le (st _ (T x))
  --> le : ∀ (x : Config 17), (∫ (z : Space), q1 z fun y => ψ ((Slice.one i).put x y)) ≤ F1 fun x_1 => ψ ((Slice.one i).put x x_1)
  have nn (x) := (integral_nonneg fun z => p z _).trans (le x)
  --> nn : ∀ (x : Config 17), 0 ≤ F1 fun x_1 => ψ ((Slice.one i).put x x_1)
  have b : ∫⁻ z, .ofReal (Q1 ψ i z) ≤ .ofReal (G1 ψ i) := by
    rw [← e, ← L'.2, ofReal_integral_eq_lintegral_ofReal L'.1 (.of_forall nn)]
    --> ⊢ ∫⁻ (x : Config 17), ∫⁻ (z : Space), ENNReal.ofReal (q1 z fun y => ψ ((Slice.one i).put x y)) ∂(Slice.one i).rest ≤ ∫⁻ (x : Config 17), ENNReal.ofReal (F1 fun y => ψ ((Slice.one i).put x y)) ∂(Slice.one i).rest
    refine lintegral_mono fun x => ?_
    --> x : Config 17
    --> ⊢ ∫⁻ (z : Space), ENNReal.ofReal (q1 z fun y => ψ ((Slice.one i).put x y)) ≤ ENNReal.ofReal (F1 fun y => ψ ((Slice.one i).put x y))
    rw [← ofReal_integral_eq_lintegral_ofReal (q1_int V (T x)).1 (.of_forall fun _ => p _ _)]; /-> ⊢ ENNReal.ofReal (∫ (x_1 : Space), q1 x_1 fun y => ψ ((Slice.one i).put x y)) ≤ … -/ exact ENNReal.ofReal_le_ofReal (le x)
  refine ⟨⟨m.aestronglyMeasurable, (hasFiniteIntegral_iff_ofReal (.of_forall n)).2 (b.trans_lt ENNReal.ofReal_lt_top)⟩, ?_⟩
  --> ⊢ ∫ (z : Space), Q1 ψ i z ≤ G1 ψ i
  rw [integral_eq_lintegral_of_nonneg_ae (.of_forall n) m.aestronglyMeasurable]
  --> ⊢ (∫⁻ (a : Space), ENNReal.ofReal (Q1 ψ i a) ∂volume).toReal ≤ G1 ψ i
  exact ENNReal.toReal_le_of_le_ofReal (L'.2 ▸ integral_nonneg nn) b
def R4 (ψ : Config 17 → ℝ) (i j : Fin 17) (f g : Space → ℝ) :=
  rdm₂ ψ i j (tp f g) (tp f g) + rdm₂ ψ i j (tp f g) (tp g f) + rdm₂ ψ i j (tp g f) (tp f g) + rdm₂ ψ i j (tp g f) (tp g f)
def Q2 (ψ : Config 17 → ℝ) (i j : Fin 17) (z : Space) := ∑ s ∈ range wS, wL s / (2 * xn s z) * R4 ψ i j (xq s z) (xc s z)
theorem pe_bessel (E : EriL.Facts) {u} (h : Rapid u) :
    quad nn mXX (fun I => i2 (pe I) u) - |mdx| * (∫ y, u y ^ 2) ≤ quad nn mXd fun I => i2 (pe I) u := by
  have b : n2 nn (fun I => i2 (pe I) u) ≤ ∫ y, u y ^ 2 := by
    refine bessel (range nn) (fun I _ => (pe_rapid I).memLp) (fun I hI J hJ => ?_) h.memLp
    --> I : ℕ;  hI : I ∈ range nn;  J : ℕ;  hJ : J ∈ range nn
    --> ⊢ ∫ (x : Config 2), pe I x * pe J x = if I = J then 1 else 0
    rw [(integral_two_particles ((pe_rapid I).mul_slow (pe_rapid J).slow).integrable).1]
    --> ⊢ ∫ (y : Space) (z : Space), pe I ![y, z] * pe J ![y, z] = if I = J then 1 else 0
    have e (y z : Space) : pe I ![y, z] * pe J ![y, z] = l_φ (I / l_n) y * l_φ (J / l_n) y * (l_φ (I % l_n) z * l_φ (J % l_n) z) := by
      simp only [pe, tp, Matrix.cons_val_zero, Matrix.cons_val_one]; /-> ⊢ l_φ (I / l_n) y * l_φ (I % l_n) z * (l_φ (J / l_n) y * l_φ (J % l_n) z) = … -/ ring
    have a := l_orth E (dm_lt hI).1 (dm_lt hJ).1
    --> a : ip (l_φ (I / l_n)) (l_φ (J / l_n)) = dl (I / l_n) (J / l_n)
    have b := l_orth E (dm_lt hI).2 (dm_lt hJ).2
    --> b : ip (l_φ (I % l_n)) (l_φ (J % l_n)) = dl (I % l_n) (J % l_n)
    simp only [ip, dl] at a b
    --> a : ∫ (x : Space), l_φ (I / l_n) x * l_φ (J / l_n) x = if I / l_n = J / l_n then 1 else 0
    --> b : ∫ (x : Space), l_φ (I % l_n) x * l_φ (J % l_n) x = if I % l_n = J % l_n then 1 else 0
    simp only [e, integral_const_mul, integral_mul_const, a, b]
    --> ⊢ ((if I / l_n = J / l_n then 1 else 0) * if I % l_n = J % l_n then 1 else 0) = if I = J then 1 else 0
    by_cases g : I = J
    --> g : I = J
    · simp [g]
    --> g : ¬I = J
    rw [if_neg g]; split_ifs with p q
    --> p : I / l_n = J / l_n;  q : I % l_n = J % l_n  ⊢ 1 * 1 = 0
    · exact absurd (by rw [← Nat.div_add_mod I l_n, p, q, Nat.div_add_mod]) g
    --> p : I / l_n = J / l_n;  q : ¬I % l_n = J % l_n  ⊢ 1 * 0 = 0
    all_goals simp
  have e : mXd = fun I J => mXX I J - if I = J then |mdx| else 0 := by funext I J; rw [mXd]; /-> I J : ℕ  ⊢ (if I = J then mXX I J - |mdx| else mXX I J) = mXX I J - if I = J then |mdx| else 0 -/ split_ifs <;> simp
  rw [e, qsub, qdiag]; /-> ⊢ … ≤ (quad nn mXX fun I => i2 (pe I) u) - |mdx| * n2 nn fun I => i2 (pe I) u -/ linarith [mul_le_mul_of_nonneg_left b (abs_nonneg mdx)]
theorem two_lift (B : Base.Facts) (K : Ker.Facts) (E : EriL.Facts) (V : Wave.Facts) (M : Mat.Facts) (h : Test ψ) {i j} (ne : i ≠ j) :
    (∀ z, 0 ≤ Q2 ψ i j z) ∧ Measurable (Q2 ψ i j) ∧ (Integrable (Q2 ψ i j) →
      ∑ I ∈ range nn, ∑ J ∈ range nn, mXX I J * rdm₂ ψ i j (pe I) (pe J) - |mdx| * (∫ x, ψ x ^ 2) - ∫ x, (yu (x i - x j) + KG 2 (x i - x j)) * ψ x ^ 2 ≤ ∫ z, Q2 ψ i j z) := by
  let S := Slice.several ![i, j] (Slice.injective_pair ne)
  have O {f g} (a : Rapid f) (b : Rapid g) : S.Lifts ψ (fun u => i2 f u * i2 g u) (rdm₂ ψ i j f g) := by
    rw [← Slice.pair_rdm (Slice.injective_pair ne)]; /-> ⊢ S.Lifts ψ (fun u => i2 f u * i2 g u) ((Slice.several ![i, j] ⋯).rdm ψ f g) -/ exact Slice.lifts_overlaps _ h.rapid a.weight b.weight
  have p (z u) : 0 ≤ q2 z u := sum_nonneg fun s hs => by have := V.2.1.1 s (mem_range.1 hs); have := xn_pos s z; /-> z : Space;  u : Config 2 → ℝ;  s : ℕ;  hs : s ∈ range wS;  this✝ : 0 < wL s;  this : 0 < xn s z  ⊢ 0 ≤ wL s / (2 * xn s z) * rz s z u ^ 2 -/ positivity
  have c {f g : Space → Space → ℝ} (a : Continuous fun p : Space × Space => f p.1 p.2) (b : Continuous fun p : Space × Space => g p.1 p.2) :=
    meas_ov S h (f := fun z => tp (f z) (g z)) ((a.comp (continuous_fst.prodMk (continuous_apply 0).snd')).mul (b.comp (continuous_fst.prodMk (continuous_apply 1).snd')))
  --> c : ∀ {f g : Space → Space → ℝ}, (Continuous fun p => f p.1 p.2) → (Continuous fun p => g p.1 p.2) → Measurable fun v => ∫ (y : Config (Nat.succ 0).succ), tp (f v.2) (g v.2) y * ψ (S.put v.1 y)
  obtain ⟨n, m, e⟩ := tonelli (ψ := ψ) S (q := q2) (Q := Q2 ψ i j) (fun z => .sum _ fun s _ => .const_mul (by
      --> z : Space;  s : ℕ;  x✝ : s ∈ range wS
      --> ⊢ S.Lifts ψ (fun u => rz s z u ^ 2) (R4 ψ i j (xq s z) (xc s z))
      have a := tp_rapid (xq_trial s z) (xc_trial s z); have b := tp_rapid (xc_trial s z) (xq_trial s z)
      --> a : Rapid (tp (xq s z) (xc s z));  b : Rapid (tp (xc s z) (xq s z))
      unfold R4; convert (((O a a).add (O a b)).add (O b a)).add (O b b) using 2; rw [rz]; ring) _) p
    (Finset.measurable_sum _ fun s _ => (measurable_const.div (((xn_slow E s).measurable.comp measurable_snd).const_mul 2)).mul
      (((c (xq_cont s) (xc_cont s)).add (c (xc_cont s) (xq_cont s))).pow_const 2))
  --> n : ∀ (z : Space), 0 ≤ Q2 ψ i j z;  m : Measurable (Q2 ψ i j)
  --> e : ∫⁻ (x : Config 17), ∫⁻ (z : Space), ENNReal.ofReal (q2 z fun y => ψ (S.put x y)) ∂S.rest = ∫⁻ (z : Space), ENNReal.ofReal (Q2 ψ i j z)
  refine ⟨n, m, fun int => ?_⟩
  --> int : Integrable (Q2 ψ i j) volume
  --> ⊢ (∑ I ∈ range nn, ∑ J ∈ range nn, mXX I J * rdm₂ ψ i j (pe I) (pe J) - |mdx| * ∫ (x : Config 17), ψ x ^ 2) - ∫ (x : Config 17), (yu (x i - x j) + KG 2 (x i - x j)) * ψ x ^ 2 ≤ ∫ (z : Space), Q2 ψ i j z
  have L := ((Slice.Lifts.sum (range nn) fun I _ => .sum (range nn) fun J _ => (O (pe_rapid I) (pe_rapid J)).const_mul (mXX I J)).sub ((S.lifts_sq h.rapid).const_mul |mdx|)).sub (S.lifts_mean h.rapid wsh_weight)
  --> L : S.Lifts ψ (fun u => (∑ a ∈ range nn, ∑ a_1 ∈ range nn, mXX a a_1 * (i2 (pe a) u * i2 (pe a_1) u) - |mdx| * ∫ (y : Config (Nat.succ 0).succ), u y ^ 2) - ∫ (y : Config (Nat.succ 0).succ), wsh y * u y ^ 2) ((∑ a ∈ range nn, ∑ a_1 ∈ range nn, mXX a a_1 * rdm₂ ψ i j (pe a) (pe a_1) - |mdx| * ∫ (x : Config 17), ψ x ^ 2) - ∫ (x : Config 17), wsh (S.get x) * ψ x ^ 2)
  refine le_of_eq_of_le L.2.symm ?_
  --> ⊢ ∫ (x : Config 17), (fun u => (∑ a ∈ range nn, ∑ a_1 ∈ range nn, mXX a a_1 * (i2 (pe a) u * i2 (pe a_1) u) - |mdx| * ∫ (y : Config (Nat.succ 0).succ), u y ^ 2) - ∫ (y : Config (Nat.succ 0).succ), wsh y * u y ^ 2) fun y => ψ (S.put x y) ∂S.rest ≤ ∫ (z : Space), Q2 ψ i j z
  rw [← ENNReal.ofReal_le_ofReal_iff (integral_nonneg n), ofReal_integral_eq_lintegral_ofReal int (.of_forall n), ← e]
  --> ⊢ ENNReal.ofReal (∫ (x : Config 17), … ∂S.rest) ≤ ∫⁻ (x : Config 17), ∫⁻ (z : Space), ENNReal.ofReal (q2 z fun y => ψ (S.put x y)) ∂S.rest
  refine (ofReal_le L.1).trans (lintegral_mono fun x => ?_)
  --> x : Config 17  ⊢ ENNReal.ofReal (… fun y => ψ (S.put x y)) ≤ …
  have T := (S.test h x).rapid
  --> T : Rapid fun y => ψ (S.put x y)
  obtain ⟨c, hc⟩ := mat_ok M fun I => i2 (pe I) fun y => ψ (S.put x y)
  --> c : ℕ → ℝ
  --> hc : (quad nn mXd fun I => i2 (pe I) fun y => ψ (S.put x y)) ≤ (2 * ∑ I ∈ range nn, c I * i2 (pe I) fun y => ψ (S.put x y)) - quad nn wB c
  obtain ⟨G, gi, gl, ge⟩ := pair_le B K E V T c
  --> G : Space → ℝ;  gi : Integrable G volume;  gl : ∀ (z : Space), G z ≤ q2 z fun y => ψ (S.put x y)
  --> ge : (2 * ∑ I ∈ range nn, c I * i2 (pe I) fun y => ψ (S.put x y)) - quad nn wB c - ∫ (y : Config 2), wsh y * ψ (S.put x y) ^ 2 ≤ ∫ (z : Space), G z
  refine le_trans (ENNReal.ofReal_le_ofReal (le_trans (sub_le_sub_right (le_of_eq_of_le ?_ ((pe_bessel E T).trans hc)) _) ge))
    ((ofReal_le gi).trans (lintegral_mono fun z => ENNReal.ofReal_le_ofReal (gl z)))
  --> ⊢ ∑ a ∈ range nn, ∑ a_1 ∈ range nn, mXX a a_1 * ((i2 (pe a) fun y => ψ (S.put x y)) * i2 (pe a_1) fun y => ψ (S.put x y)) - |mdx| * ∫ (y : Config (Nat.succ 0).succ), (fun y => ψ (S.put x y)) y ^ 2 = (quad nn mXX fun I => i2 (pe I) fun y => ψ (S.put x y)) - |mdx| * ∫ (y : Config 2), ψ (S.put x y) ^ 2
  refine sub_left_inj.2 ?_
  --> ⊢ … = quad nn mXX …
  unfold quad; sc; sc; /-> x✝³ : ℕ;  x✝² : x✝³ ∈ range nn;  x✝¹ : ℕ;  x✝ : x✝¹ ∈ range nn  ⊢ mXX x✝³ x✝¹ * ((i2 (pe x✝³) fun y => ψ (S.put x y)) * i2 (pe x✝¹) fun y => ψ (S.put x y)) = (fun I => i2 (pe I) fun y => ψ (S.put x y)) x✝³ * mXX x✝³ x✝¹ * (fun I => i2 (pe I) fun y => ψ (S.put x y)) x✝¹ -/ ring
theorem ga_eq (h : Rapid ψ) (P : Pauli 9 ψ) {f g} (a : Rapid f) (b : Rapid g) : ∑ i, rdm₁ ψ i f g = ga (embed 9 ψ) f g := by
  rw [sum_by_spin 9]; /-> ⊢ ∑ s ∈ range 2, ∑ i with spin 9 i = s, rdm₁ ψ i f g = ga (embed 9 ψ) f g -/ exact sum_congr rfl fun s _ => (inner_destroy₁ s P h a b).symm
def prs : Finset (Σ _ : Fin 17, Fin 17) := univ.sigma fun i => univ.erase i
theorem Ga_eq (h : Rapid ψ) (P : Pauli 9 ψ) {f f' g g'} (a : Trial f) (b : Trial f') (c : Trial g) (d : Trial g') :
    ∑ k ∈ prs, rdm₂ ψ k.1 k.2 (tp f f') (tp g g') = Ga (embed 9 ψ) f f' g g' := by
  rw [prs, sum_sigma, sum_by_spin 9]; refine sum_congr rfl fun s _ => ?_
  --> s : ℕ;  x✝ : s ∈ range 2
  --> ⊢ ∑ i with spin 9 i = s, ∑ s ∈ univ.erase i, rdm₂ ψ ⟨i, s⟩.fst ⟨i, s⟩.snd (tp f f') (tp g g') = ∑ t ∈ range 2, inner ℝ ((destroy t f') ((destroy s f) (embed 9 ψ))) ((destroy t g') ((destroy s g) (embed 9 ψ)))
  simp only [inner_destroy₂ _ _ P h a.rapid b.rapid c.rapid d.rapid, spinRdm₂]; rw [sum_comm (s := range 2)]; refine sum_congr rfl fun i _ => ?_
  --> i : Fin 17;  x✝ : i ∈ {i | spin 9 i = s}
  --> ⊢ ∑ x ∈ univ.erase i, rdm₂ ψ i x (tp f f') (tp g g') = ∑ x ∈ range 2, ∑ j with spin 9 j = x ∧ j ≠ i, rdm₂ ψ i j (fun y => f (y 0) * f' (y 1)) fun y => g (y 0) * g' (y 1)
  rw [← filter_ne', sum_filter, sum_by_spin 9]; sc; rw [← sum_filter, filter_filter]; /-> x✝ : x✝¹ ∈ range 2  ⊢ ∑ a with spin 9 a = x✝¹ ∧ a ≠ i, rdm₂ ψ i a (tp f f') (tp g g') = ∑ j with spin 9 j = x✝¹ ∧ j ≠ i, … -/ rfl
theorem hubbard (h : Rapid ψ) (P : Pauli 9 ψ) {q c} (a : Trial q) (b : Trial c) : ∑ k ∈ prs, R4 ψ k.1 k.2 q c ≤ 4 * ip c c * ga (embed 9 ψ) q q := by
  simp only [R4, sum_add_distrib]; rw [Ga_eq h P a b a b, Ga_eq h P a b b a, Ga_eq h P b a a b, Ga_eq h P b a b a]
  --> ⊢ Ga (embed 9 ψ) q c q c + Ga (embed 9 ψ) q c c q + Ga (embed 9 ψ) c q q c + Ga (embed 9 ψ) c q c q ≤ 4 * ip c c * ga (embed 9 ψ) q q
  generalize embed 9 ψ = Ψ
  --> Ψ : Fock  ⊢ Ga Ψ q c q c + Ga Ψ q c c q + Ga Ψ c q q c + Ga Ψ c q c q ≤ 4 * ip c c * ga Ψ q q
  have l (s) (v : Fock) : inner ℝ (destroy s c v) (destroy s c v) ≤ ip c c * inner ℝ v v := by
    have := real_inner_self_nonneg (x := create s c v)
    --> this : 0 ≤ inner ℝ ((create s c) v) ((create s c) v)
    rwa [inner_create, destroy_create _ _ _ b.rapid b.rapid, inner_sub_right, real_inner_smul_right, ← inner_destroy, if_pos rfl, sub_nonneg] at this
  have n := real_inner_self_nonneg (x := destroy 1 c (destroy 0 q Ψ) + destroy 0 c (destroy 1 q Ψ))
  --> n : 0 ≤ inner ℝ ((destroy 1 c) ((destroy 0 q) Ψ) + (destroy 0 c) ((destroy 1 q) Ψ)) ((destroy 1 c) ((destroy 0 q) Ψ) + (destroy 0 c) ((destroy 1 q) Ψ))
  simp only [inner_add_left, inner_add_right] at n
  --> n : 0 ≤ inner ℝ ((destroy 1 c) ((destroy 0 q) Ψ)) ((destroy 1 c) ((destroy 0 q) Ψ)) + inner ℝ ((destroy 0 c) ((destroy 1 q) Ψ)) ((destroy 1 c) ((destroy 0 q) Ψ)) + (inner ℝ ((destroy 1 c) ((destroy 0 q) Ψ)) ((destroy 0 c) ((destroy 1 q) Ψ)) + inner ℝ ((destroy 0 c) ((destroy 1 q) Ψ)) ((destroy 0 c) ((destroy 1 q) Ψ)))
  simp only [Ga, ga, sum_range_succ, sum_range_zero, destroy_destroy (f := q) (g := c), inner_neg_left, inner_neg_right]
  linarith [l 1 (destroy 0 q Ψ), l 0 (destroy 1 q Ψ)]
theorem pot_le (K : Ker.Facts) (L : Long.Facts) (F : Lower.Facts) (x : Config 17) (hx : ∀ i A, x i ≠ nuc A) :
    ∑ k ∈ prs, (yu (x k.1 - x k.2) + KG 2 (x k.1 - x k.2)) + ∑ i, ∑ j, (kc 2 0 - KG 2 (x i - x j)) +
    2 * ∑ b ∈ range (4 * gJ), gq b * ∑ i, gf (gC + b) (x i) + (2 * enn - 272 * kc 2 0 - 17 * gself + 34 * ocs) ≤
    2 * Sys.potential x + 2 * ∑ i, ∑ A ∈ range 4, (YA A (x i) + kd (18 + A) * (1 / ‖x i - nuc A‖ ^ 2)) := by
  have a : ∑ k ∈ prs, (yu (x k.1 - x k.2) + KG 2 (x k.1 - x k.2)) + ∑ i, ∑ j, (kc 2 0 - KG 2 (x i - x j)) =
      2 * ∑ i, ∑ j ∈ Iio i, yu (x i - x j) + 272 * kc 2 0 + 17 * gself := by
    have z : KG 2 0 = kc 2 0 - gself := by
      rw [KG, kg, ← Nat.sub_add_cancel L.1.1, sum_range_succ']; /-> ⊢ ∑ k ∈ range (kn 2 - Nat.succ 0), kc 2 (k + 1) * rexp (-kt 2 (k + 1) * ‖0‖ ^ 2) + kc 2 0 * rexp (-kt 2 0 * ‖0‖ ^ 2) = kc 2 0 - gself -/ simp [gself, add_comm]
    have := Kernel.sum_pairs (fun i j => yu (x i - x j)) fun i j => by simp only [yu, norm_sub_rev]
    --> this : ∑ i, ∑ j, yu (x i - x j) = 2 * ∑ i, ∑ j < i, yu (x i - x j) + ∑ i, yu (x i - x i)
    rw [prs, sum_sigma]; simp only [sum_erase_eq_sub (mem_univ _), sum_sub_distrib, sum_add_distrib, sub_self, z, sum_const, card_univ, Fintype.card_fin, nsmul_eq_mul] at this ⊢
    --> this : ∑ i, ∑ j, yu (x i - x j) = 2 * ∑ i, ∑ j < i, yu (x i - x j) + ↑17 * yu 0
    --> ⊢ ∑ x_1, ∑ x_2, yu (x x_1 - x x_2) + ∑ x_1, ∑ x_2, KG 2 (x x_1 - x x_2) - (↑17 * yu 0 + (↑17 * kc 2 0 - ↑17 * gself)) + (↑17 * (↑17 * kc 2 0) - ∑ x_1, ∑ x_2, KG 2 (x x_1 - x x_2)) = …
    push_cast at this ⊢; /-> this : ∑ i, ∑ j, yu (x i - x j) = 2 * ∑ i, ∑ j < i, yu (x i - x j) + 17 * yu 0  ⊢ … - (17 * yu 0 + (17 * kc 2 0 - 17 * gself)) + (17 * (17 * kc 2 0) - ∑ x_1, ∑ x_2, KG 2 (x x_1 - x x_2)) = … -/ linarith
  have b (i) : ∑ b ∈ range (4 * gJ), gq b * gf (gC + b) (x i) + ocs + ∑ A ∈ range 4, nq A * yu (x i - nuc A) ≤
      ∑ A ∈ range 4, (YA A (x i) + kd (18 + A) * (1 / ‖x i - nuc A‖ ^ 2)) := by
    simp only [gq, gf, Numerics.gt, gP, gx, gy, gz, Nat.not_lt.2 (Nat.le_add_right _ _), if_false, Nat.add_sub_cancel_left]
    --> ⊢ ∑ b ∈ range (4 * gJ), kc (2 * (b / gJ + 1) + 2) (1 + b % gJ) * gs (kt (2 * (b / gJ + 1) + 2) (1 + b % gJ)) (pt (nx (b / gJ)) (ny (b / gJ)) (nz (b / gJ))) (x i) + ocs + … ≤ …
    rw [sum_range_div_mod 4 gJ fun A j => kc (2 * (A + 1) + 2) (1 + j) * gs (kt (2 * (A + 1) + 2) (1 + j)) (pt (nx A) (ny A) (nz A)) (x i), ocs,
      ← sum_add_distrib, ← sum_add_distrib]
    --> ⊢ ∑ x_1 ∈ range 4, (∑ j ∈ range gJ, kc (2 * (x_1 + 1) + 2) (1 + j) * gs (kt (2 * (x_1 + 1) + 2) (1 + j)) (pt (nx x_1) (ny x_1) (nz x_1)) (x i) + kc (2 * (x_1 + 1) + 2) 0 + nq x_1 * yu (x i - nuc x_1)) ≤ …
    refine sum_le_sum fun A hA => ?_
    --> A : ℕ;  hA : A ∈ range 4
    --> ⊢ ∑ j ∈ range gJ, kc (2 * (A + 1) + 2) (1 + j) * gs (kt (2 * (A + 1) + 2) (1 + j)) (pt (nx A) (ny A) (nz A)) (x i) + kc (2 * (A + 1) + 2) 0 + nq A * yu (x i - nuc A) ≤ YA A (x i) + …
    rw [mem_range] at hA
    --> hA : A < 4
    obtain ⟨n, t, k, e⟩ := F.1.2 A hA
    --> n : kn (2 * (A + 1) + 2) = 1 + gJ + kn (18 + A);  t : kt (2 * (A + 1) + 2) 0 = 0
    --> k : ka (18 + A) = -nq A
    --> e : ∀ j < kn (18 + A), kc (2 * (A + 1) + 2) (1 + gJ + j) = kc (18 + A) j ∧ kt (2 * (A + 1) + 2) (1 + gJ + j) = kt (18 + A) j
    have p := kf_nn K (k := 18 + A) (by omega) (sq_pos_ne (hx i A))
    --> p : 0 ≤ kf (18 + A) (‖x i - nuc A‖ ^ 2)
    rw [kf_space K _ (by omega), k, KG_eq] at p
    --> p : 0 ≤ -nq A * yu (x i - nuc A) + kd (18 + A) * (1 / ‖x i - nuc A‖ ^ 2) + ∑ j ∈ range (kn (18 + A)), kc (18 + A) j * gs (kt (18 + A) j) (nuc A) (x i)
    rw [YA, KG_eq, n, sum_range_add, sum_range_add, sum_range_one, t, show gs 0 (nuc A) (x i) = 1 by simp [gs],
      sum_congr (s₁ := range (kn (18 + A))) rfl fun j h => by rw [(e j (mem_range.1 h)).1, (e j (mem_range.1 h)).2]]
    --> ⊢ … ≤ kc (2 * (A + 1) + 2) 0 * 1 + ∑ x_1 ∈ range gJ, kc (2 * (A + 1) + 2) (1 + x_1) * gs (kt (2 * (A + 1) + 2) (1 + x_1)) (nuc A) (x i) + ∑ j ∈ range (kn (18 + A)), kc (18 + A) j * gs (kt (18 + A) j) (nuc A) (x i) + …
    unfold nuc at p ⊢; linarith
  have c := sum_le_sum fun i (_ : i ∈ univ) => b i
  --> c : ∑ i, (∑ b ∈ range (4 * gJ), gq b * gf (gC + b) (x i) + ocs + ∑ A ∈ range 4, nq A * yu (x i - nuc A)) ≤ ∑ i, ∑ A ∈ range 4, (YA A (x i) + kd (18 + A) * (1 / ‖x i - nuc A‖ ^ 2))
  rw [sum_add_distrib, sum_add_distrib, sum_comm] at c
  --> c : ∑ y ∈ range (4 * gJ), ∑ x_1, gq y * gf (gC + y) (x x_1) + ∑ x, ocs + ∑ x_1, ∑ A ∈ range 4, nq A * yu (x x_1 - nuc A) ≤ …
  simp only [← mul_sum, sum_const, card_univ, Fintype.card_fin, nsmul_eq_mul] at c
  --> c : ∑ x_1 ∈ range (4 * gJ), gq x_1 * ∑ i, gf (gC + x_1) (x i) + ↑17 * ocs + … ≤ …
  rw [a, sys_pot, sum_sub_distrib]; push_cast at c; /-> c : … + 17 * ocs + … ≤ …  ⊢ 2 * ∑ i, ∑ j < i, yu (x i - x j) + 272 * kc 2 0 + 17 * gself + … + … ≤ 2 * (enn + (∑ x_1, ∑ j < x_1, yu (x x_1 - x j) - ∑ x_1, ∑ A ∈ range 4, nq A * yu (x x_1 - nuc A))) + … -/ linarith
theorem prs_ne {k} (hk : k ∈ prs) : k.1 ≠ k.2 := by rw [prs, mem_sigma] at hk; /-> hk : k.fst ∈ univ ∧ k.snd ∈ univ.erase k.fst -/ exact (ne_of_mem_erase hk.2).symm
theorem prs_card : prs.card = 272 := by simp [prs]
attribute [local irreducible] prs
theorem lower (B : Base.Facts) (K : Ker.Facts) (E : EriL.Facts) (G : Four.Facts) (C : Cover.Facts) (L : Long.Facts) (V : Wave.Facts)
    (M : Mat.Facts) (O : One.Facts) (F : Lower.Facts) : lE ≤ quantity := by
  refine sys_reg.le_groundEnergy_iff_states.2 fun ψ ⟨sm, cs, (P : Pauli 9 ψ), N⟩ => ?_
  --> ψ : (Fin 17 → Space) → ℝ;  x✝ : Sys.IsState ψ;  sm : ContDiff ℝ (↑⊤) ψ;  cs : HasCompactSupport ψ
  --> P : Pauli 9 ψ;  N : ∫ (x : Fin 17 → Space), ψ x ^ 2 = 1  ⊢ lE ≤ Sys.energy ψ
  have h : Test ψ := ⟨sm, cs⟩
  have N' : ∫ x, ψ x * ψ x = 1 := by simpa only [sq] using N
  have o := one_lift V (fun u => stage2 K G C O) h
  --> o : ∀ (i : Fin 17), Integrable (Q1 ψ i) volume ∧ ∫ (z : Space), Q1 ψ i z ≤ G1 ψ i
  have t (k) (hk : k ∈ prs) := two_lift B K E V M h (prs_ne hk)
  --> t : ∀ k ∈ prs, (∀ (z : Space), 0 ≤ Q2 ψ k.fst k.snd z) ∧ Measurable (Q2 ψ k.fst k.snd) ∧ (Integrable (Q2 ψ k.fst k.snd) volume → (∑ I ∈ range nn, ∑ J ∈ range nn, mXX I J * rdm₂ ψ k.fst k.snd (pe I) (pe J) - |mdx| * ∫ (x : Config 17), ψ x ^ 2) - ∫ (x : Config 17), (yu (x k.fst - x k.snd) + KG 2 (x k.fst - x k.snd)) * ψ x ^ 2 ≤ ∫ (z : Space), Q2 ψ k.fst k.snd z)
  have hub (z) : ∑ k ∈ prs, Q2 ψ k.1 k.2 z ≤ 2 * ∑ i, Q1 ψ i z := by
    unfold Q1 Q2; rw [sum_comm, sum_comm (s := univ), mul_sum]; refine sum_le_sum fun s hs => ?_
    --> s : ℕ;  hs : s ∈ range wS
    --> ⊢ ∑ x ∈ prs, wL s / (2 * xn s z) * R4 ψ x.fst x.snd (xq s z) (xc s z) ≤ 2 * ∑ x, wL s * rdm₁ ψ x (xq s z) (xq s z)
    have l := V.2.1.1 s (mem_range.1 hs); have n := xn_pos s z
    --> l : 0 < wL s;  n : 0 < xn s z
    have g : 0 ≤ ga (embed 9 ψ) (xq s z) (xq s z) := sum_nonneg fun _ _ => real_inner_self_nonneg
    rw [← mul_sum, ← mul_sum, ga_eq h.rapid P (xq_trial s z).rapid (xq_trial s z).rapid]
    --> ⊢ wL s / (2 * xn s z) * ∑ i ∈ prs, R4 ψ i.fst i.snd (xq s z) (xc s z) ≤ 2 * (wL s * ga (embed 9 ψ) (xq s z) (xq s z))
    calc _ ≤ wL s / (2 * xn s z) * (4 * xn s z * ga (embed 9 ψ) (xq s z) (xq s z)) :=
          mul_le_mul_of_nonneg_left ((hubbard h.rapid P (xq_trial s z) (xc_trial s z)).trans (by unfold xn; linarith)) (by positivity)
      _ = _ := by field_simp; /-> ⊢ 4 * ga (embed 9 ψ) (xq s z) (xq s z) = 2 ^ 2 * ga (embed 9 ψ) (xq s z) (xq s z) -/ ring
  have i1 := (integrable_finsetSum univ fun i _ => (o i).1).const_mul 2
  --> i1 : Integrable (fun x => 2 * ∑ i, Q1 ψ i x) volume
  have i2 (k) (hk : k ∈ prs) : Integrable (Q2 ψ k.1 k.2) := i1.mono' (t k hk).2.1.aestronglyMeasurable (.of_forall fun z => by
    --> k : (_ : Fin 17) × Fin 17;  hk : k ∈ prs;  z : Space  ⊢ ‖Q2 ψ k.fst k.snd z‖ ≤ 2 * ∑ i, Q1 ψ i z
    rw [norm_of_nonneg ((t k hk).1 z)]; refine le_trans ?_ (hub z)
    --> ⊢ Q2 ψ k.fst k.snd z ≤ ∑ k ∈ prs, Q2 ψ k.fst k.snd z
    exact single_le_sum (s := prs) (f := fun k : (Σ _ : Fin 17, Fin 17) => Q2 ψ k.1 k.2 z) (fun k hk => (t k hk).1 z) hk)
  have a1 := integral_mono (integrable_finsetSum _ i2) i1 hub
  --> a1 : ∫ (x : Space), ∑ i ∈ prs, Q2 ψ i.fst i.snd x ≤ ∫ (x : Space), 2 * ∑ i, Q1 ψ i x
  rw [integral_finsetSum _ i2, integral_const_mul, integral_finsetSum _ fun i _ => (o i).1] at a1
  --> a1 : ∑ i ∈ prs, ∫ (a : Space), Q2 ψ i.fst i.snd a ≤ 2 * ∑ i, ∫ (a : Space), Q1 ψ i a
  have a2 := sum_le_sum fun k hk => (t k hk).2.2 (i2 k hk)
  --> a2 : ∑ i ∈ prs, ((∑ I ∈ range nn, ∑ J ∈ range nn, mXX I J * rdm₂ ψ i.fst i.snd (pe I) (pe J) - |mdx| * ∫ (x : Config 17), ψ x ^ 2) - ∫ (x : Config 17), (yu (x i.fst - x i.snd) + KG 2 (x i.fst - x i.snd)) * ψ x ^ 2) ≤ ∑ i ∈ prs, ∫ (z : Space), Q2 ψ i.fst i.snd z
  have a3 := sum_le_sum fun i (_ : i ∈ univ) => (o i).2
  --> a3 : ∑ i, ∫ (z : Space), Q1 ψ i z ≤ ∑ i, G1 ψ i
  have a4 : ∑ k ∈ prs, ∑ I ∈ range nn, ∑ J ∈ range nn, mXX I J * rdm₂ ψ k.1 k.2 (pe I) (pe J) = S4 fun p q r s => dX gV p q r s * D2 (embed 9 ψ) p q r s := by
    refine Eq.trans ?_ ((flat4 mXX (D2 (embed 9 ψ))).trans (S4_congr fun p _ q hq r _ s hs => ?_))
    --> ⊢ … = ∑ I ∈ range nn, ∑ J ∈ range nn, mXX I J * D2 (embed 9 ψ) (I / l_n) (I % l_n) (J / l_n) (J % l_n)
    · rw [sum_comm]; sc; rw [sum_comm]; sc; /-> x✝³ : ℕ;  x✝² : x✝³ ∈ range nn;  x✝¹ : ℕ;  x✝ : x✝¹ ∈ range nn  ⊢ ∑ x ∈ prs, mXX x✝³ x✝¹ * rdm₂ ψ x.fst x.snd (pe x✝³) (pe x✝¹) = mXX x✝³ x✝¹ * D2 (embed 9 ψ) (x✝³ / l_n) (x✝³ % l_n) (x✝¹ / l_n) (x✝¹ % l_n) -/ rw [← mul_sum, pe, pe, Ga_eq h.rapid P (l_φ_trial _) (l_φ_trial _) (l_φ_trial _) (l_φ_trial _), D2]
    --> p : ℕ;  x✝¹ : p < l_n;  q : ℕ;  hq : q < l_n;  r : ℕ;  x✝ : r < l_n;  s : ℕ;  hs : s < l_n
    --> ⊢ U4 mXX p q r s * D2 (embed 9 ψ) p q r s = dX gV p q r s * D2 (embed 9 ψ) p q r s
    · simp only [U4, mXX, dm (mem_range.2 hq), dm (mem_range.2 hs)]; /-> ⊢ mX4 p q r s * D2 (embed 9 ψ) p q r s = dX gV p q r s * D2 (embed 9 ψ) p q r s -/ rfl
  rw [sum_sub_distrib, sum_sub_distrib, a4, N, sum_const, prs_card, nsmul_eq_mul, Nat.cast_ofNat] at a2
  --> a2 : (S4 fun p q r s => dX gV p q r s * D2 (embed 9 ψ) p q r s) - 272 * (|mdx| * 1) - ∑ x ∈ prs, ∫ (x_1 : Config 17), (yu (x_1 x.fst - x_1 x.snd) + KG 2 (x_1 x.fst - x_1 x.snd)) * ψ x_1 ^ 2 ≤ …
  have a5 : ∑ i, S2 (fun p r => mh p r * rdm₁ ψ i (l_φ p) (l_φ r)) = S2 fun p r => dH gV p r * D1 (embed 9 ψ) p r := by
    unfold S2; rw [sum_comm]; sc; rw [sum_comm]; sc; rw [← mul_sum, ga_eq h.rapid P (l_φ_trial _).rapid (l_φ_trial _).rapid]; /-> x✝³ : ℕ;  x✝² : x✝³ ∈ range l_n;  x✝¹ : ℕ;  x✝ : x✝¹ ∈ range l_n  ⊢ mh x✝³ x✝¹ * ga (embed 9 ψ) (l_φ x✝³) (l_φ x✝¹) = (fun p r => dH gV p r * D1 (embed 9 ψ) p r) x✝³ x✝¹ -/ rfl
  have a6 : ∑ i, ∑ p ∈ range l_n, rdm₁ ψ i (eta p) (l_φ p) =
      -∑ a ∈ range gC, S2 (fun p q => usg p q * gCd a (tri p q) * ga (embed 9 ψ) (fun y => gf a y * l_φ q y) (l_φ p)) := by
    have l {n c g} {f : ℕ → Space → ℝ} (r : ∀ i, Rapid (f i)) : ga (embed 9 ψ) (lc n c f) g = ∑ i ∈ range n, c i * ga (embed 9 ψ) (f i) g := by
      unfold ga lc; simp only [destroy_sum _ _ fun i _ => r i, sum_inner, real_inner_smul_left, mul_sum]; /-> ⊢ ∑ x ∈ range 2, ∑ x_1 ∈ range n, c x_1 * inner ℝ ((destroy x (f x_1)) (embed 9 ψ)) ((destroy x g) (embed 9 ψ)) = ∑ x ∈ range n, ∑ i ∈ range 2, c x * inner ℝ ((destroy i (f x)) (embed 9 ψ)) ((destroy i g) (embed 9 ψ)) -/ exact sum_comm
    have r (a q) : Rapid fun y => gf a y * l_φ q y := (l_φ_trial q).rapid.slow_mul (slow_gs (gt_nn a) _)
    unfold S2; rw [sum_comm, sum_comm (s := range gC), ← sum_neg_distrib]; sc
    --> x✝¹ : ℕ;  x✝ : x✝¹ ∈ range l_n
    --> ⊢ ∑ x, rdm₁ ψ x (eta x✝¹) (l_φ x✝¹) = -∑ x ∈ range gC, ∑ q ∈ range l_n, (fun p q => usg p q * gCd x (tri p q) * ga (embed 9 ψ) (fun y => gf x y * l_φ q y) (l_φ p)) x✝¹ q
    rw [ga_eq h.rapid P (eta_trial _).rapid (l_φ_trial _).rapid, eta_eq, l]
    --> ⊢ ∑ i ∈ range gC, -1 * ga (embed 9 ψ) (lc l_n (fun q => usg x✝¹ q * gCd i (tri x✝¹ q)) fun q y => gf i y * l_φ q y) (l_φ x✝¹) = …
    · simp only [l (r _), neg_one_mul, sum_neg_distrib]
    --> ⊢ ∀ (i : ℕ), Rapid (lc l_n (fun q => usg x✝¹ q * gCd i (tri x✝¹ q)) fun q y => gf i y * l_φ q y)
    · exact fun a => .sum _ fun q _ => (r a q).const_mul _
  simp only [G1, sum_sub_distrib, sum_add_distrib, a5, a6, N, ← mul_sum, sum_const, card_univ, Fintype.card_fin, nsmul_eq_mul] at a3
  --> a3 : ∑ i, ∫ (z : Space), Q1 ψ i z ≤ (((|kb 12| * ∑ i, ∫ (x : Config 17), gradSqOf i ψ x) + (kc 12 0 + ocs) * (↑17 * 1) - ∑ x, ∑ A ∈ range 4, ∫ (x_1 : Config 17), YA A (x_1 x) * ψ x_1 ^ 2) + -∑ a ∈ range gC, S2 fun p q => usg p q * gCd a (tri p q) * ga (embed 9 ψ) (fun y => gf a y * l_φ q y) (l_φ p)) - S2 fun p r => dH gV p r * D1 (embed 9 ψ) p r
  have a7 := dqg E ((inner_embed P h.rapid h.rapid).trans N') gV
  --> a7 : (S4 fun p q r s => gV p q r s * inner ℝ (Op (embed 9 ψ) p q) (Op (embed 9 ψ) r s)) ≤ ((S4 fun p q r s => dX gV p q r s * D2 (embed 9 ψ) p q r s) + 2 * S2 fun p r => dH gV p r * D1 (embed 9 ψ) p r) + 2 * dC
  have a8 := long E L h.rapid P N'
  --> a8 : 0 ≤ (((∫ (x : Config 17), (∑ i, ∑ j, (kc 2 0 - KG 2 (x i - x j))) * (ψ x * ψ x)) + 2 * ∑ b ∈ range (4 * gJ), gq b * ∫ (x : Config 17), (∑ i, gf (gC + b) (x i)) * ψ x * ψ x) + 2 * ∑ a ∈ range gC, S2 fun p q => usg p q * gCd a (tri p q) * ga (embed 9 ψ) (fun y => gf a y * l_φ q y) (l_φ p)) + gE + S4 fun p q r s => gV p q r s * inner ℝ (Op (embed 9 ψ) p q) (Op (embed 9 ψ) r s)
  simp only [mul_assoc _ (ψ _) (ψ _), ← sq] at a8
  --> a8 : 0 ≤ (((∫ (x : Config 17), … * ψ x ^ 2) + 2 * ∑ x ∈ range (4 * gJ), gq x * ∫ (x_1 : Config 17), (∑ i, gf (gC + x) (x_1 i)) * ψ x_1 ^ 2) + …) + gE + …
  let J (v : Config 17 → ℝ) (r : ℝ) := Weight v ∧ ∫ x, v x * ψ x ^ 2 = r
  have Ji {v r} (a : J v r) : Integrable fun x => v x * ψ x ^ 2 := by have := a.1; /-> this : Weight v -/ fun_prop
  have Ja {v w r s} (a : J v r) (b : J w s) : J (fun x => v x + w x) (r + s) := ⟨a.1.add b.1, by simp only [add_mul]; /-> v w : Config 17 → ℝ;  r s : ℝ;  a : J v r;  b : J w s  ⊢ ∫ (x : Config 17), v x * ψ x ^ 2 + w x * ψ x ^ 2 = r + s -/ rw [integral_add (Ji a) (Ji b), a.2, b.2]⟩
  have Jm {v r} (c : ℝ) (a : J v r) : J (fun x => c * v x) (c * r) := ⟨a.1.const_mul c, by simp only [mul_assoc, integral_const_mul, a.2]⟩
  have Js {ι : Type} (s : Finset ι) {v : ι → _} {r : ι → _} (a : ∀ i, J (v i) (r i)) : J (fun x => ∑ i ∈ s, v i x) (∑ i ∈ s, r i) :=
    ⟨.sum _ fun i _ => (a i).1, by simp only [sum_mul]; rw [integral_finsetSum _ fun i _ => Ji (a i)]; /-> ι : Type;  s : Finset ι;  v : ι → Config 17 → ℝ;  r : ι → ℝ;  a : ∀ (i : ι), J (v i) (r i)  ⊢ ∑ i ∈ s, ∫ (a : Config 17), v i a * ψ a ^ 2 = ∑ i ∈ s, r i -/ simp only [(a _).2]⟩
  have J0 {v} (a : Weight v) : J v (∫ x, v x * ψ x ^ 2) := ⟨a, rfl⟩
  have Jc (c : ℝ) : J (fun _ => c) c := ⟨.const c, by rw [integral_const_mul, N, mul_one]⟩
  --> Jc : ∀ (c : ℝ), J (fun x => c) c
  have j1 := Ja (Ja (Ja (Js prs fun k => J0 ((mild_ee k.1 k.2).weight.add (slow_KG2 2 k.1 k.2).weight))
    (J0 (Slow.sum univ fun (i : Fin 17) _ => .sum univ fun j _ => (Slow.const (kc 2 0)).sub (slow_KG2 2 i j)).weight))
    (Jm 2 (Js (range (4 * gJ)) fun b => Jm (gq b) (J0 (v := fun x => ∑ i, gf (gC + b) (x i))
      (Slow.sum _ fun i _ => (slow_gs (gt_nn _) _).comp (A := fun x : Config 17 => x i) (by fun_prop)).weight)))) (Jc (2 * enn - 272 * kc 2 0 - 17 * gself + 34 * ocs))
  have j2 := Ja (Jm 2 (J0 sys_reg.weight)) (Jm 2 (Js univ fun i : Fin 17 => Js (range 4) fun A =>
    Ja (J0 ((YA_slow A).comp (A := fun x : Config 17 => x i) (by fun_prop)).weight) (Jm (kd (18 + A)) (J0 (v := fun x => 1 / ‖x i - nuc A‖ ^ 2) (by fun_prop)))))
  --> j2 : J (fun x => 2 * Sys.potential x + 2 * ∑ i, ∑ i_1 ∈ range 4, (YA i_1 (x i) + kd (18 + i_1) * (1 / ‖x i - nuc i_1‖ ^ 2))) ((2 * ∫ (x : Config 17), Sys.potential x * ψ x ^ 2) + 2 * ∑ i, ∑ i_1 ∈ range 4, ((∫ (x : Config 17), YA i_1 (x i) * ψ x ^ 2) + kd (18 + i_1) * ∫ (x : Config 17), 1 / ‖x i - nuc i_1‖ ^ 2 * ψ x ^ 2))
  have a9 := integral_mono_ae (Ji j1) (Ji j2) ((ae_all_iff.2 fun i : Fin 17 => ae_all_iff.2 fun A => ae_particle (volume.ae_ne (nuc A)) i).mono
    fun x hx => mul_le_mul_of_nonneg_right (pot_le K L F x hx) (sq_nonneg _))
  --> a9 : ∫ (x : Config 17), (∑ i ∈ prs, (yu (x i.fst - x i.snd) + KG 2 (x i.fst - x i.snd)) + ∑ i, ∑ i_1, (kc 2 0 - KG 2 (x i - x i_1)) + 2 * ∑ i ∈ range (4 * gJ), gq i * ∑ i_1, gf (gC + i) (x i_1) + (2 * enn - 272 * kc 2 0 - 17 * gself + 34 * ocs)) * ψ x ^ 2 ≤ ∫ (x : Config 17), (2 * Sys.potential x + 2 * ∑ i, ∑ i_1 ∈ range 4, (YA i_1 (x i) + kd (18 + i_1) * (1 / ‖x i - nuc i_1‖ ^ 2))) * ψ x ^ 2
  rw [j1.2, j2.2] at a9
  --> a9 : (((∑ i ∈ prs, ∫ (x : Config 17), … * ψ x ^ 2) + ∫ (x : Config 17), (∑ i, …) * ψ x ^ 2) + 2 * ∑ i ∈ range (4 * gJ), gq i * ∫ (x : Config 17), (∑ i_1, gf (gC + i) (x i_1)) * ψ x ^ 2) + … ≤ (2 * ∫ (x : Config 17), Sys.potential x * ψ x ^ 2) + 2 * ∑ i, ∑ i_1 ∈ range 4, ((∫ (x : Config 17), YA i_1 (x i) * ψ x ^ 2) + kd (18 + i_1) * ∫ (x : Config 17), 1 / ‖x i - nuc i_1‖ ^ 2 * ψ x ^ 2)
  simp only [sum_add_distrib] at a9
  --> a9 : … ≤ … + 2 * ((∑ x, ∑ x_1 ∈ range 4, ∫ (x_2 : Config 17), YA x_1 (x_2 x) * ψ x_2 ^ 2) + ∑ x, ∑ x_1 ∈ range 4, kd (18 + x_1) * ∫ (x_2 : Config 17), 1 / ‖x_2 x - nuc x_1‖ ^ 2 * ψ x_2 ^ 2)
  have a10 : ∑ i, ∑ A ∈ range 4, kd (18 + A) * (∫ x, 1 / ‖x i - nuc A‖ ^ 2 * ψ x ^ 2) + |kb 12| * ∑ i, (∫ x, gradSqOf i ψ x) ≤
      ∑ i, (∫ x, gradSqOf i ψ x) / (2 * Sys.mass i) := by
    rw [mul_sum, ← sum_add_distrib]; refine sum_le_sum fun i _ => ?_
    --> i : Fin 17;  x✝ : i ∈ univ  ⊢ (∑ A ∈ range 4, …) + |kb 12| * ∫ (x : Config 17), gradSqOf i ψ x ≤ …
    have := sum_le_sum fun A (hA : A ∈ range 4) => mul_le_mul_of_nonneg_left (hardy_nucleus h i (nuc A)) (kd_nn K (k := 18 + A) (by have := mem_range.1 hA; /-> A : ℕ;  hA : A ∈ range 4;  this : A < 4  ⊢ 18 + A < 22 -/ omega))
    --> this : ∑ i_1 ∈ range 4, kd (18 + i_1) * ∫ (x : Config 17), 1 / ‖x i - nuc i_1‖ ^ 2 * ψ x ^ 2 ≤ ∑ i_1 ∈ range 4, kd (18 + i_1) * (4 * ∫ (x : Config 17), gradSqOf i ψ x)
    rw [← sum_mul] at this
    --> this : … ≤ (∑ i ∈ range 4, kd (18 + i)) * …
    rw [show Sys.mass i = 1 from rfl]; /-> ⊢ … ≤ (∫ (x : Config 17), gradSqOf i ψ x) / (2 * 1) -/ linear_combination this + (1 / 2) * mul_le_mul_of_nonneg_right F.2.1 (Energy.gradient_nonneg i ψ)
  rw [energy_eq sys_reg.weight h.trial, lE, show mC = dC from rfl]
  --> ⊢ enn - 136 * kc 2 0 - 17 / 2 * gself - gE / 2 - 17 * kc 12 0 - dC - 136 * |mdx| ≤ ∑ i, (∫ (x : Config 17), gradSqOf i ψ x) / (2 * Sys.mass i) + ∫ (x : Fin 17 → Space), Sys.potential x * ψ x ^ 2
  push_cast at a3
  --> a3 : ∑ i, ∫ (z : Space), Q1 ψ i z ≤ ((… + (kc 12 0 + ocs) * (17 * 1) - …) + …) - …
  linear_combination (1 / 2) * (a1 + a2 + a7 + a8 + a9) + a3 + a10
end W
end
end

-- Module Main
def Main.Facts : Prop :=
  (((-(79.789 : ℝ)) ≤ Numerics.«lE») ∧ (Numerics.«uE» < (-(78.08994 : ℝ)))) ∧
  True
theorem Facts.Base (h : _root_.Facts) : Base.Facts :=
  ⟨h.1, trivial⟩
theorem Facts.Ker (h : _root_.Facts) : Ker.Facts :=
  ⟨h.2.1, h.2.2.1, h.2.2.2.1, h.2.2.2.2.1, trivial⟩
theorem Facts.EriU (h : _root_.Facts) : EriU.Facts :=
  ⟨h.2.2.2.2.2.1, h.2.2.2.2.2.2.1, trivial⟩
theorem Facts.Upper (h : _root_.Facts) : Upper.Facts :=
  ⟨h.2.2.2.2.2.2.2.1, trivial⟩
theorem Facts.EriL (h : _root_.Facts) : EriL.Facts :=
  ⟨h.2.2.2.2.2.2.2.2.1, h.2.2.2.2.2.2.2.2.2.1, trivial⟩
theorem Facts.Long (h : _root_.Facts) : Long.Facts :=
  ⟨h.2.2.2.2.2.2.2.2.2.2.1, trivial⟩
theorem Facts.Four (h : _root_.Facts) : Four.Facts :=
  ⟨h.2.2.2.2.2.2.2.2.2.2.2.1, trivial⟩
theorem Facts.Wave (h : _root_.Facts) : Wave.Facts :=
  ⟨h.2.2.2.2.2.2.2.2.2.2.2.2.1, h.2.2.2.2.2.2.2.2.2.2.2.2.2.1, trivial⟩
theorem Facts.Mat (h : _root_.Facts) : Mat.Facts := …  -- left out, as it's much like another proof
theorem Facts.Cover (h : _root_.Facts) : Cover.Facts := …  -- left out, as it's much like another proof
theorem Facts.One (h : _root_.Facts) : One.Facts := …  -- left out, as it's much like another proof
theorem Facts.Lower (h : _root_.Facts) : Lower.Facts :=
  ⟨h.2.2.2.2.2.2.2.2.2.2.2.2.2.2.2.2.2.2.2.2.2.2.2.2.2.2.1, h.2.2.2.2.2.2.2.2.2.2.2.2.2.2.2.2.2.2.2.2.2.2.2.2.2.2.2.1, trivial⟩
theorem Facts.Main (h : _root_.Facts) : Main.Facts :=
  ⟨h.2.2.2.2.2.2.2.2.2.2.2.2.2.2.2.2.2.2.2.2.2.2.2.2.2.2.2.2.1, trivial⟩
section
theorem main : Facts → Claim (-79.789) ∧ ¬Claim (-78.08994) := fun h =>
  ⟨h.Main.1.1.trans (W.lower h.Base h.Ker h.EriL h.Four h.Cover h.Long h.Wave h.Mat h.One h.Lower),
    not_le.2 ((W.upper h.Base h.Ker h.EriU h.Upper).trans_lt h.Main.1.2)⟩
end
```
